# BeH₃⁺ in a harmonic trap: bounds proved in Lean

## Problem

I want rigorous lower and upper bounds on the ground-state energy of the cluster BeH₃⁺ in a distorted geometry in a harmonic trap, in hartree. The trap is centred on the origin, and its frequencies along x, y and z are 0.35, 0.35 and 0.35 in atomic units. It acts only on the electrons. Otherwise the Hamiltonian is the nonrelativistic Coulomb one, with fixed point nuclei, and the energy includes their repulsion. The Lean file below gives their positions in bohr.

## Result

The exact value is between -14.498358 and -14.40726. The bounds differ by 0.63% of the size of the lower one.

## The claim in Lean 4

```lean
import Mathlib

open MeasureTheory

abbrev Space := EuclideanSpace ℝ (Fin 3)

/-- `N` quantum particles: their masses, their potential energy, and a condition on their wave function. -/
structure Particles (N : ℕ) where
  mass : Fin N → ℝ
  potential : (Fin N → Space) → ℝ
  Allowed : ((Fin N → Space) → ℝ) → Prop

def Particles.IsState {N : ℕ} (S : Particles N) (ψ : (Fin N → Space) → ℝ) : Prop :=
  ContDiff ℝ (⊤ : ℕ∞) ψ ∧ HasCompactSupport ψ ∧ S.Allowed ψ ∧ ∫ x, ψ x ^ 2 = 1

noncomputable def kinetic {N : ℕ} (mass : Fin N → ℝ) (ψ : (Fin N → Space) → ℝ)
    (x : Fin N → Space) : ℝ :=
  ∑ i, ∑ k, fderiv ℝ ψ x (Pi.single i (EuclideanSpace.single k 1)) ^ 2 / (2 * mass i)

noncomputable def Particles.energy {N : ℕ} (S : Particles N) (ψ : (Fin N → Space) → ℝ) : ℝ :=
  ∫ x, (kinetic S.mass ψ x + S.potential x * ψ x ^ 2)

noncomputable def Particles.groundEnergy {N : ℕ} (S : Particles N) : ℝ :=
  sInf (S.energy '' {ψ | S.IsState ψ})

/-- The Pauli principle for electrons, of which the first `up` have spin up and the rest spin down. -/
def Pauli {N : ℕ} (up : ℕ) (ψ : (Fin N → Space) → ℝ) : Prop :=
  ∀ i j : Fin N, i ≠ j → (i.val < up ↔ j.val < up) → ∀ x, ψ (x ∘ Equiv.swap i j) = -ψ x

/-- The Coulomb energy of electrons at `x`, among nuclei given as (charge, position). -/
noncomputable def coulomb {N : ℕ} (nuclei : List (ℝ × Space)) (x : Fin N → Space) : ℝ :=
  ∑ i, ((∑ j ∈ Finset.Iio i, 1 / ‖x i - x j‖) - (nuclei.map fun n => n.1 / ‖x i - n.2‖).sum)

/-- The Coulomb repulsion of the nuclei, with each pair counted once. -/
noncomputable def nuclearRepulsion : List (ℝ × Space) → ℝ
  | [] => 0
  | n :: rest => (rest.map fun m => n.1 * m.1 / ‖n.2 - m.2‖).sum + nuclearRepulsion rest

/-- `N` electrons, `up` of them with spin up, among fixed nuclei. -/
noncomputable def molecule (N up : ℕ) (nuclei : List (ℝ × Space)) : Particles N where
  mass _ := 1
  potential x := coulomb nuclei x + nuclearRepulsion nuclei
  Allowed := Pauli up

/-- The same particles, with a further condition on their wave function. -/
def Particles.restrict {N : ℕ} (S : Particles N) (P : ((Fin N → Space) → ℝ) → Prop) : Particles N :=
  { S with Allowed := fun ψ => S.Allowed ψ ∧ P ψ }

/-- The same particles, with `V` added to their potential energy. -/
def Particles.perturb {N : ℕ} (S : Particles N) (V : (Fin N → Space) → ℝ) : Particles N :=
  { S with potential := fun x => S.potential x + V x }

/-- The energy levels, by the min-max principle. They are counted from 0, with multiplicity. -/
noncomputable def Particles.level {N : ℕ} (S : Particles N) (k : ℕ) : ℝ :=
  sInf {E | ∃ ψ : Fin (k + 1) → (Fin N → Space) → ℝ, ∀ c : Fin (k + 1) → ℝ, ∑ a, c a ^ 2 = 1 →
    S.IsState (∑ a, c a • ψ a) ∧ S.energy (∑ a, c a • ψ a) ≤ E}

noncomputable def mean {N : ℕ} (f ψ : (Fin N → Space) → ℝ) : ℝ :=
  ∫ x, f x * ψ x ^ 2

/-- The value of `A` in the ground state, or its least value if there are several: the lower limit of
`A ψ` as the energy of `ψ` tends to the lowest. -/
noncomputable def Particles.groundValue {N : ℕ} (S : Particles N) (A : ((Fin N → Space) → ℝ) → ℝ) : ℝ :=
  sSup {a | ∃ ε > 0, ∀ ψ, S.IsState ψ → S.energy ψ ≤ S.groundEnergy + ε → a ≤ A ψ}

/-- The energy of electrons at `x` in a harmonic trap with frequencies `ω` along the three axes. -/
noncomputable def trap {N : ℕ} (ω : Fin 3 → ℝ) (x : Fin N → Space) : ℝ :=
  ∑ i, ∑ k, (ω k * x i k) ^ 2 / 2

noncomputable def nuclei : List (ℝ × Space) :=
  [(4, !₂[-0.014, 0.093, 0.522]), (1, !₂[-0.006, -0.461, -2.408]), (1, !₂[0.031, 0.316, -2.276]),
   (1, !₂[0.032, -0.225, 2.594])]

noncomputable def quantity : ℝ :=
  ((molecule 6 3 nuclei).perturb (trap ![0.35, 0.35, 0.35])).groundEnergy

def Claim (bound : ℝ) : Prop :=
  bound ≤ quantity
```

## Numerical facts

These assertions were checked in ball arithmetic. The proof assumes them, as the proposition `Facts` about exact real numbers, with their definitions in the namespace `Numerics`. A body of `...` stands for an array in the certificate.

```python
bits = 88
# Gaussians exp(-ga |x-gx|^2) and their integrals
def ng() -> Nat: ...
def gr(i: Nat) -> Real: ...
def gx(i: Nat, j: Nat) -> Real: ...
def pa(i: Nat) -> Nat: ...
def pb(i: Nat) -> Nat: ...
@table(ng())
def ga(i: Nat) -> Real:
    return max(gr(i),0.001)
def sqr(x: Real) -> Real:
    return x*x
def dlt(a: Nat, b: Nat) -> Real:
    return 1 if a==b else 0
def th(a: Nat, b: Nat) -> Real:
    return 0.5 if a==b else 1
def tr(a: Nat) -> Nat:
    return a*(a+1)//2
def ix(a: Nat, b: Nat) -> Nat:
    return tr(max(a,b))+min(a,b)
PI = pi
def mz(p: Real) -> Real:
    q = PI/p
    return q*sqrt(q)
HP = sqrt(pi)/2
def f0(t: Real) -> Real:
    return boys(0,t) if t<0.0000001234 else HP*erf(sqrt(t))/sqrt(t)
def ds(x: Real, y: Real, z: Real, j: Nat) -> Real:
    return sqr(x-gx(j,0))+sqr(y-gx(j,1))+sqr(z-gx(j,2))
def gd(i: Nat, j: Nat) -> Real:
    return ds(gx(i,0),gx(i,1),gx(i,2),j)
def pk(i: Nat, j: Nat) -> Real:
    return exp(-(ga(i)*ga(j)/(ga(i)+ga(j))*gd(i,j)))
def pc(i: Nat, j: Nat, k: Nat) -> Real:
    return (ga(i)*gx(i,k)+ga(j)*gx(j,k))/(ga(i)+ga(j))
def ov(i: Nat, j: Nat) -> Real:
    return pk(i,j)*mz(ga(i)+ga(j))
@table(5, 3)
def nx(a: Nat, k: Nat) -> Real:
    return ((-0.014 if k==0 else 0.093 if k==1 else 0.522) if a==0 else (-0.006 if k==0 else -0.461 if k==1 else -2.408) if a==1 else (0.031 if k==0 else 0.316 if k==1 else -2.276) if a==2 else (0.032 if k==0 else -0.225 if k==1 else 2.594) if a==3 else 0)
def zz(a: Nat) -> Real:
    return 4 if a==0 else 1
def dn(x: Real, y: Real, z: Real, a: Nat) -> Real:
    return sqr(x-nx(a,0))+sqr(y-nx(a,1))+sqr(z-nx(a,2))
def nn(a: Nat, b: Nat) -> Real:
    return dn(nx(a,0),nx(a,1),nx(a,2),b)
enuc = 4/sqrt(nn(0,1))+4/sqrt(nn(0,2))+4/sqrt(nn(0,3))+1/sqrt(nn(1,2))+1/sqrt(nn(1,3))+1/sqrt(nn(2,3))
def lap(p: Real, x: Real, y: Real, z: Real, j: Nat) -> Real:
    return 3*ga(j)-2*sqr(ga(j))*(1.5/p+ds(x,y,z,j))
def kin(i: Nat, j: Nat) -> Real:
    return ov(i,j)*lap(ga(i)+ga(j),pc(i,j,0),pc(i,j,1),pc(i,j,2),j)
def pd(i: Nat, j: Nat, k: Nat) -> Real:
    return pc(i,j,k) if k<3 else 1/(ga(i)+ga(j)) if k==3 else ov(i,j)
TP = 2/sqrt(pi)
def kU(s: Real, d: Real) -> Real:
    return TP*f0(d/s)/sqrt(s)
def kL(s: Real, d: Real) -> Real:
    t = d/s
    return TP*sqrt(s)*((t+0.5)*f0(t)+0.5*exp(-t))
def oU() -> Nat: ...
# Orthonormal orbitals and their two-electron integrals
def NU() -> Nat: ...
def MU() -> Nat: ...
def c0U(i: Nat, j: Nat) -> Real: ...
def bU(i: Nat) -> Nat:
    return oU()+i
nU = NU()
mU = MU()
assert all((pa(ix(a,b))==max(a,b) and pb(ix(a,b))==min(a,b)) for a in range(max(nU,mU)) for b in range(max(nU,mU)))
@table(nU, nU)
def s0U(i: Nat, j: Nat) -> Real:
    return ov(bU(i),bU(j))
@table(nU, mU)
def s1U(i: Nat, b: Nat) -> Real:
    return sum((c0U(b,j)*s0U(i,j)) for j in range(nU))
@table(mU, mU)
def s2U(a: Nat, b: Nat) -> Real:
    return sum((c0U(a,i)*s1U(i,b)) for i in range(nU))
@table(mU, mU)
def gsU(k: Nat, a: Nat) -> Real:
    return dlt(k,a)-sum((sum((gsU(l,b)*s2U(k,b)) for b in range(mU))/sum((gsU(l,b)*s2U(l,b)) for b in range(mU))*gsU(l,a)) for l in range(k))
@table(mU)
def nrU(k: Nat) -> Real:
    return sum((gsU(k,b)*s2U(k,b)) for b in range(mU))
assert all((0<nrU(k)) for k in range(mU))
@table(mU, nU)
def CU(k: Nat, i: Nat) -> Real:
    return sum((gsU(k,a)*c0U(a,i)) for a in range(mU))/sqrt(nrU(k))
@table(tr(nU), 5)
def ptU(m: Nat, k: Nat) -> Real:
    return pd(bU(pa(m)),bU(pb(m)),k)
@table(tr(nU), tr(nU))
def e0U(m: Nat, n: Nat) -> Real:
    return ptU(m,4)*ptU(n,4)*kU(ptU(m,3)+ptU(n,3),sqr(ptU(m,0)-ptU(n,0))+sqr(ptU(m,1)-ptU(n,1))+sqr(ptU(m,2)-ptU(n,2))) if pa(n)<=pa(m) else 0
@table(tr(nU), mU, nU)
def e1U(m: Nat, d: Nat, k: Nat) -> Real:
    return sum((CU(d,l)*e0U(m,ix(k,l))) for l in range(k))+0.5*CU(d,k)*e0U(m,ix(k,k)) if k<=pa(m) else 0
def e2U(m: Nat, c: Nat, d: Nat) -> Real:
    return sum((CU(c,k)*e1U(m,d,k)) for k in range(pa(m)))+0.5*CU(c,pa(m))*e1U(m,d,pa(m))
@table(tr(nU), tr(mU))
def e3U(m: Nat, q: Nat) -> Real:
    return e2U(m,pa(q),pb(q))+e2U(m,pb(q),pa(q))
@table(tr(mU), tr(nU))
def etU(q: Nat, m: Nat) -> Real:
    return e3U(m,q)
@table(tr(mU), mU, nU)
def e4U(q: Nat, b: Nat, i: Nat) -> Real:
    return sum((CU(b,j)*etU(q,ix(i,j))) for j in range(nU))
@table(tr(mU), tr(mU))
def e5U(q: Nat, r: Nat) -> Real:
    return sum((CU(pa(r),i)*e4U(q,pb(r),i)) for i in range(nU))
def erU(q: Nat, r: Nat) -> Real:
    return e5U(q,r)+e5U(r,q)
# Upper bound: a sum of Slater determinants
def nD() -> Nat: ...
def dc(i: Nat) -> Real: ...
def dd(i: Nat, j: Nat) -> Nat: ...
def pm(i: Nat, j: Nat) -> Nat: ...
def sg(i: Nat) -> Real: ...
def mu(i: Nat, j: Nat) -> Nat: ...
def sw(i: Nat, j: Nat) -> Nat: ...
def UB() -> Real: ...
def hg(i: Nat, j: Nat) -> Real:
    p = ga(i)+ga(j)
    x = pc(i,j,0)
    y = pc(i,j,1)
    z = pc(i,j,2)
    return kin(i,j)+0.06125*ov(i,j)*(1.5/p+dn(x,y,z,4))-sum((zz(a)*pk(i,j)*(2*PI/p*f0(p*dn(x,y,z,a)))) for a in range(4))
@table(nU, nU)
def h0(i: Nat, j: Nat) -> Real:
    return hg(bU(i),bU(j))
@table(nU, mU)
def h1(i: Nat, b: Nat) -> Real:
    return sum((CU(b,j)*h0(i,j)) for j in range(nU))
@table(mU, mU)
def h2(a: Nat, b: Nat) -> Real:
    return sum((CU(a,i)*h1(i,b)) for i in range(nU))+(enuc-UB())/6*dlt(a,b)
assert all((dd(t,i)<mU) for t in range(nD()) for i in range(6))
assert all((pm(r,i)<6 and all((i==j or pm(r,i)!=pm(r,j)) for j in range(6))) for r in range(36) for i in range(6))
assert all((mu(s,r)<36 and sg(s)==sg(r)*sg(mu(s,r)) and all((pm(mu(s,r),i)==pm(s,pm(r,i))) for i in range(6)) and all((s==t or mu(s,r)!=mu(t,r)) for t in range(36))) for r in range(36) for s in range(36))
assert all((i==j or i//3!=j//3 or (sw(i,j)<36 and sg(sw(i,j))==-1 and all((pm(sw(i,j),k)==(j if k==i else i if k==j else k)) for k in range(6)))) for i in range(6) for j in range(6))
@table(nD(), 2, mU)
def ab(t: Nat, s: Nat, a: Nat) -> Nat:
    return 0 if dd(t,3*s)==a or dd(t,3*s+1)==a or dd(t,3*s+2)==a else 1
assert all((ab(t,i//3,dd(t,pm(s,i)))==0) for t in range(nD()) for s in range(36) for i in range(6))
def mis(t: Nat, u: Nat, s: Nat, i: Nat) -> Nat:
    return 0 if dd(t,i)==dd(u,pm(s,i)) else 1
def el(t: Nat, u: Nat, s: Nat) -> Real:
    c = sum((mis(t,u,s,i)) for i in range(6))
    return 0 if 2<c else sg(s)*sum(((h2(dd(t,i),dd(u,pm(s,i))) if c==mis(t,u,s,i) else 0)+sum((erU(ix(dd(t,i),dd(u,pm(s,i))),ix(dd(t,j),dd(u,pm(s,j)))) if c==mis(t,u,s,i)+mis(t,u,s,j) else 0) for j in range(i))) for i in range(6))
assert show(sum((dc(u)*sum((0 if 2<sum((ab(u,i//3,dd(t,i))) for i in range(6)) else dc(t)*sum((el(t,u,s)) for s in range(36))) for t in range(nD()))) for u in range(nD())))<0
assert UB()<=-14.40726
# A fine (F) and a coarse (C) Gaussian minorant of the one-electron potential
def dF(i: Nat) -> Real: ...
def dC(i: Nat) -> Real: ...
def rr(i: Nat, j: Nat) -> Real: ...
def rm(i: Nat, j: Nat) -> Nat: ...
def lam() -> Real: ...
def lv0() -> Real: ...
def lv1() -> Real: ...
def gaL() -> Real: ...
assert all((0<dF(a) and 0<dC(a)) for a in range(4))
kaF = 1-8*sum((dF(a)) for a in range(4))
kaC = kaF-8*sum((dC(a)) for a in range(4))
P3 = pi*sqrt(pi)
def g3(p: Real, c: Real, d: Real) -> Real:
    q = p+c
    return exp(-(p*c/q*d))/(q*sqrt(q))
def ll(i: Nat, j: Nat) -> Real:
    p = ga(i)+ga(j)
    x = pc(i,j,0)
    y = pc(i,j,1)
    z = pc(i,j,2)
    return ov(i,j)*(lap(p,x,y,z,i)*lap(p,x,y,z,j)+4*sqr(ga(i)*ga(j))*(1.5/(p*p)+(ds(x,y,z,i)+ds(x,y,z,j)-gd(i,j))/p))
def nqF() -> Nat: ...
def raF(i: Nat) -> Real: ...
def rwF(i: Nat) -> Real: ...
def rnF(i: Nat) -> Nat: ...
def rcF(i: Nat) -> Real: ...
nvF = 3+nqF()
@table(nvF)
def vaF(t: Nat) -> Real:
    return 0.001*t if t<3 else abs(raF(t-3))
@table(nvF)
def vwF(t: Nat) -> Real:
    return (91.875-sum((rcF(a)) for a in range(4))-lam() if t==0 else -122.5 if t==1 else 30.625) if t<3 else -abs(rwF(t-3))
@table(nvF)
def vnF(t: Nat) -> Nat:
    return 4 if t<3 else rnF(t-3)%4
def radF(a: Nat, s: Real) -> Real:
    return rcF(a)+sum((abs(rwF(t))*exp(-(abs(raF(t))*s)) if rnF(t)%4==a else 0) for t in range(nqF()))
@table(nvF, nvF)
def qaF(t: Nat, s: Nat) -> Real:
    return vaF(t)+vaF(s)
@table(nvF, nvF, 3)
def qxF(t: Nat, s: Nat, k: Nat) -> Real:
    return 0 if qaF(t,s)==0 else (vaF(t)*nx(vnF(t),k)+vaF(s)*nx(vnF(s),k))/qaF(t,s)
@table(nvF, nvF)
def qwF(t: Nat, s: Nat) -> Real:
    return 2*th(t,s)*vwF(t)*vwF(s)*(1 if qaF(t,s)==0 else exp(-(vaF(t)*vaF(s)/qaF(t,s)*nn(vnF(t),vnF(s)))))
def AF(i: Nat, j: Nat) -> Real:
    p = ga(i)+ga(j)
    x = pc(i,j,0)
    y = pc(i,j,1)
    z = pc(i,j,2)
    return kaF*kin(i,j)+pk(i,j)*P3*sum((vwF(t)*g3(p,vaF(t),dn(x,y,z,vnF(t)))) for t in range(nvF))
def lvF(p: Real, x: Real, y: Real, z: Real, i: Nat, j: Nat, t: Nat) -> Real:
    c = vaF(t)
    q = p+c
    u = (p*x+c*nx(vnF(t),0))/q
    v = (p*y+c*nx(vnF(t),1))/q
    w = (p*z+c*nx(vnF(t),2))/q
    return g3(p,c,dn(x,y,z,vnF(t)))*(lap(q,u,v,w,i)+lap(q,u,v,w,j))
def AAF(i: Nat, j: Nat) -> Real:
    p = ga(i)+ga(j)
    x = pc(i,j,0)
    y = pc(i,j,1)
    z = pc(i,j,2)
    return sqr(kaF)*ll(i,j)+pk(i,j)*P3*(kaF*sum((vwF(t)*lvF(p,x,y,z,i,j,t)) for t in range(nvF))+sum((qwF(t,s)*g3(p,qaF(t,s),sqr(x-qxF(t,s,0))+sqr(y-qxF(t,s,1))+sqr(z-qxF(t,s,2)))) for t in range(nvF) for s in range(t+1)))
def nqC() -> Nat: ...
def raC(i: Nat) -> Real: ...
def rwC(i: Nat) -> Real: ...
def rnC(i: Nat) -> Nat: ...
def rcC(i: Nat) -> Real: ...
nvC = 2+nqC()
@table(nvC)
def vaC(t: Nat) -> Real:
    return 0.001*t if t<2 else abs(raC(t-2))
@table(nvC)
def vwC(t: Nat) -> Real:
    return (61.25-sum((rcC(a)) for a in range(4))-lam() if t==0 else -61.25) if t<2 else -abs(rwC(t-2))
@table(nvC)
def vnC(t: Nat) -> Nat:
    return 4 if t<2 else rnC(t-2)%4
def radC(a: Nat, s: Real) -> Real:
    return rcC(a)+sum((abs(rwC(t))*exp(-(abs(raC(t))*s)) if rnC(t)%4==a else 0) for t in range(nqC()))
@table(nvC, nvC)
def qaC(t: Nat, s: Nat) -> Real:
    return vaC(t)+vaC(s)
@table(nvC, nvC, 3)
def qxC(t: Nat, s: Nat, k: Nat) -> Real:
    return 0 if qaC(t,s)==0 else (vaC(t)*nx(vnC(t),k)+vaC(s)*nx(vnC(s),k))/qaC(t,s)
@table(nvC, nvC)
def qwC(t: Nat, s: Nat) -> Real:
    return 2*th(t,s)*vwC(t)*vwC(s)*(1 if qaC(t,s)==0 else exp(-(vaC(t)*vaC(s)/qaC(t,s)*nn(vnC(t),vnC(s)))))
def AC(i: Nat, j: Nat) -> Real:
    p = ga(i)+ga(j)
    x = pc(i,j,0)
    y = pc(i,j,1)
    z = pc(i,j,2)
    return kaC*kin(i,j)+pk(i,j)*P3*sum((vwC(t)*g3(p,vaC(t),dn(x,y,z,vnC(t)))) for t in range(nvC))
def lvC(p: Real, x: Real, y: Real, z: Real, i: Nat, j: Nat, t: Nat) -> Real:
    c = vaC(t)
    q = p+c
    u = (p*x+c*nx(vnC(t),0))/q
    v = (p*y+c*nx(vnC(t),1))/q
    w = (p*z+c*nx(vnC(t),2))/q
    return g3(p,c,dn(x,y,z,vnC(t)))*(lap(q,u,v,w,i)+lap(q,u,v,w,j))
def AAC(i: Nat, j: Nat) -> Real:
    p = ga(i)+ga(j)
    x = pc(i,j,0)
    y = pc(i,j,1)
    z = pc(i,j,2)
    return sqr(kaC)*ll(i,j)+pk(i,j)*P3*(kaC*sum((vwC(t)*lvC(p,x,y,z,i,j,t)) for t in range(nvC))+sum((qwC(t,s)*g3(p,qaC(t,s),sqr(x-qxC(t,s,0))+sqr(y-qxC(t,s,1))+sqr(z-qxC(t,s,2)))) for t in range(nvC) for s in range(t+1)))
def gq(a: Nat, k: Nat, i: Nat) -> Real:
    return exp(rr(a,k)+rr(a,k+1)*i)
def upF(a: Nat, r: Real) -> Real:
    return radF(a,r*r)+dF(a)/(r*r)
assert all((zz(a)*gq(a,0,0)<=dF(a) and zz(a)/gq(a,0,rm(a,0))<=rcF(a) and all((zz(a)/gq(a,0,i)<=upF(a,gq(a,0,i+1))) for i in range(rm(a,0)))) for a in range(4))
assert all((radF(a,0)<=dC(a)/gq(a,2,0)+rcC(a) and radF(a,gq(a,2,rm(a,1)))<=rcC(a) and all((radF(a,gq(a,2,i))<=radC(a,gq(a,2,i+1))+dC(a)/gq(a,2,i+1)) for i in range(rm(a,1)))) for a in range(4))
# Covering by Gaussian Poincare inequalities, checked on a grid
def nK() -> Nat: ...
def cs(i: Nat) -> Real: ...
def ax(i: Nat, j: Nat) -> Real: ...
def na() -> Nat: ...
def li(i: Nat, j: Nat, k: Nat) -> Nat: ...
def ui2(i: Nat, j: Nat, k: Nat) -> Nat: ...
def wl(i: Nat) -> Nat: ...
def wu(i: Nat) -> Nat: ...
@table(3, na()+2, nK()+nvC)
def lo(d: Nat, i: Nat, k: Nat) -> Real:
    return li(d,i,k)/8192 if k<nK() else li(d,i,k)/1048576
@table(3, na()+2, nK()+nvC)
def up(d: Nat, i: Nat, k: Nat) -> Real:
    return ui2(d,i,k)/8192 if k<nK() else ui2(d,i,k)/1048576
nm = na()
nc = nK()+nvC
@table(nc)
def ea(k: Nat) -> Real:
    return ga(k) if k<nK() else vaC(k-nK())
@table(nc, 3)
def ex(k: Nat, d: Nat) -> Real:
    return gx(k,d) if k<nK() else nx(vnC(k-nK()),d)
@table(nK())
def pw(k: Nat) -> Real:
    return sqr(cs(k))*mz(ga(k))/ga(k)
@table(nc)
def cw(k: Nat) -> Real:
    return pw(k)*ga(k) if k<nK() else vwC(k-nK())
def xs(d: Nat, j: Nat) -> Real:
    return ax(d,j//64)+(ax(d,j//64+1)-ax(d,j//64))*(j%64)/64
def fr(j: Nat) -> Real:
    return (j%64+0.5)/64
def gmax(k: Nat, d: Nat, x: Real, y: Real) -> Real:
    return exp(-(ea(k)*sqr(max(0,max(x-ex(k,d),ex(k,d)-y)))))
def gmin(k: Nat, d: Nat, x: Real, y: Real) -> Real:
    return exp(-(ea(k)*sqr(max(y-ex(k,d),ex(k,d)-x))))
assert all(((1-fr(j))*lo(d,j//64,k)+fr(j)*lo(d,j//64+1,k)<=gmin(k,d,xs(d,j),xs(d,j+1)) and gmax(k,d,xs(d,j),xs(d,j+1))<=(1-fr(j))*up(d,j//64,k)+fr(j)*up(d,j//64+1,k)) for d in range(3) for j in range(nm*64) for k in range(nc))
assert all((all((0<=lo(d,i,k)) for i in range(nm+2)) and (lo(d,nm+1,k)<=0 or (ea(k)<=0 and lo(d,nm+1,k)<=1)) and exp(-(ea(k)*sqr(max(0,min(ex(k,d)-xs(d,0),xs(d,nm*64)-ex(k,d))))))<=up(d,nm+1,k)) for d in range(3) for k in range(nc))
@table(3, nm+2, nc)
def lh(d: Nat, i: Nat, k: Nat) -> Real:
    return lo(d,i,k) if 0<=cw(k) else up(d,i,k)
def u1(i: Nat, j: Nat, k: Nat) -> Real:
    return cw(k)*lh(0,i,k)*lh(1,j,k)
def u2(i: Nat, j: Nat, k: Nat) -> Real:
    return pw(k)*up(0,i,k)*up(1,j,k)
@table(nm+2, nm+2, nvC)
def u3(i: Nat, j: Nat, k: Nat) -> Real:
    return u1(i,j,nK()+k)
assert all((wl(k)/4096<=cw(k) and pw(k)<=wu(k)/4096) for k in range(nK())) and all((lv0()<=sum((wl(k)*li(0,i,k)*li(1,j,k)*li(2,l,k)) for k in range(nK()))/2251799813685248+sum((u3(i,j,k)*lh(2,l,nK()+k)) for k in range(nvC)) and sum((wu(k)*ui2(0,i,k)*ui2(1,j,k)*ui2(2,l,k)) for k in range(nK()))/2251799813685248<=kaC) for i in range(nm+2) for j in range(nm+2) for l in range(nm+2))
# Orthonormal orbitals and their two-electron integrals
def NL() -> Nat: ...
def ML() -> Nat: ...
def c0L(i: Nat, j: Nat) -> Real: ...
def bL(i: Nat) -> Nat:
    return nK()+i
nL = NL()
mL = ML()
assert all((pa(ix(a,b))==max(a,b) and pb(ix(a,b))==min(a,b)) for a in range(max(nL,mL)) for b in range(max(nL,mL)))
@table(nL, nL)
def s0L(i: Nat, j: Nat) -> Real:
    return ov(bL(i),bL(j))
@table(nL, mL)
def s1L(i: Nat, b: Nat) -> Real:
    return sum((c0L(b,j)*s0L(i,j)) for j in range(nL))
@table(mL, mL)
def s2L(a: Nat, b: Nat) -> Real:
    return sum((c0L(a,i)*s1L(i,b)) for i in range(nL))
@table(mL, mL)
def gsL(k: Nat, a: Nat) -> Real:
    return dlt(k,a)-sum((sum((gsL(l,b)*s2L(k,b)) for b in range(mL))/sum((gsL(l,b)*s2L(l,b)) for b in range(mL))*gsL(l,a)) for l in range(k))
@table(mL)
def nrL(k: Nat) -> Real:
    return sum((gsL(k,b)*s2L(k,b)) for b in range(mL))
assert all((0<nrL(k)) for k in range(mL))
@table(mL, nL)
def CL(k: Nat, i: Nat) -> Real:
    return sum((gsL(k,a)*c0L(a,i)) for a in range(mL))/sqrt(nrL(k))
@table(tr(nL), 5)
def ptL(m: Nat, k: Nat) -> Real:
    return pd(bL(pa(m)),bL(pb(m)),k)
@table(tr(nL), tr(nL))
def e0L(m: Nat, n: Nat) -> Real:
    return ptL(m,4)*ptL(n,4)*kL(ptL(m,3)+ptL(n,3),sqr(ptL(m,0)-ptL(n,0))+sqr(ptL(m,1)-ptL(n,1))+sqr(ptL(m,2)-ptL(n,2))) if pa(n)<=pa(m) else 0
@table(tr(nL), mL, nL)
def e1L(m: Nat, d: Nat, k: Nat) -> Real:
    return sum((CL(d,l)*e0L(m,ix(k,l))) for l in range(k))+0.5*CL(d,k)*e0L(m,ix(k,k)) if k<=pa(m) else 0
def e2L(m: Nat, c: Nat, d: Nat) -> Real:
    return sum((CL(c,k)*e1L(m,d,k)) for k in range(pa(m)))+0.5*CL(c,pa(m))*e1L(m,d,pa(m))
@table(tr(nL), tr(mL))
def e3L(m: Nat, q: Nat) -> Real:
    return e2L(m,pa(q),pb(q))+e2L(m,pb(q),pa(q))
@table(tr(mL), tr(nL))
def etL(q: Nat, m: Nat) -> Real:
    return e3L(m,q)
@table(tr(mL), mL, nL)
def e4L(q: Nat, b: Nat, i: Nat) -> Real:
    return sum((CL(b,j)*etL(q,ix(i,j))) for j in range(nL))
@table(tr(mL), tr(mL))
def e5L(q: Nat, r: Nat) -> Real:
    return sum((CL(pa(r),i)*e4L(q,pb(r),i)) for i in range(nL))
def erL(q: Nat, r: Nat) -> Real:
    return e5L(q,r)+e5L(r,q)
# Two Lehmann-Goerisch steps
def nl() -> Nat: ...
def ns() -> Nat: ...
def n2() -> Nat: ...
def f2(i: Nat, j: Nat) -> Real: ...
def sd() -> Real: ...
def Lp(i: Nat, j: Nat) -> Real: ...
def un(i: Nat) -> Nat: ...
def ue(i: Nat) -> Nat: ...
def ud(i: Nat, j: Nat) -> Nat: ...
def UU(i: Nat, j: Nat, k: Nat) -> Real: ...
def VV(i: Nat, j: Nat, k: Nat) -> Real: ...
def nx2() -> Nat: ...
nf = n2()+mL
shP = lv1()
sh0 = real(0)
gP = lv0()-lv1()
gQ = gaL()
gR = lv1()-gaL()
assert 0<gP and 0<gQ and 0<gR
def idn(i: Nat) -> Nat:
    return i
def ofR(i: Nat) -> Nat:
    return nl()+i
def fn2(k: Nat) -> Nat:
    return nl() if k<n2() else nL
def fi2(k: Nat, t: Nat) -> Nat:
    return t
def fc2(k: Nat, t: Nat) -> Real:
    return f2(k,t) if k<n2() else sd()*CL(k-n2(),t)
def fn1(k: Nat) -> Nat:
    return 1 if k<nK() else fn2(k-nK())
def fi1(k: Nat, t: Nat) -> Nat:
    return k if k<nK() else nK()+t
def fc1(k: Nat, t: Nat) -> Real:
    return cs(k) if k<nK() else fc2(k-nK(),t)
def ntP() -> Nat: ...
def teP(i: Nat) -> Nat: ...
def nzP() -> Nat: ...
def viP(i: Nat, j: Nat) -> Nat: ...
def vcP(i: Nat, j: Nat) -> Real: ...
@table(nK()+nl(), ntP())
def SmP(i: Nat, t: Nat) -> Real:
    return ov(idn(i),teP(t))
@table(nK()+nl(), ntP())
def SIP(i: Nat, t: Nat) -> Real:
    return AC(idn(i),teP(t))-shP*SmP(i,t)
def B0P(i: Nat, j: Nat) -> Real:
    return (AAC(i,j)-shP*shP*ov(i,j))/gP-(1+2*shP/gP)*(AC(i,j)-shP*ov(i,j))
@table(ntP(), ntP())
def B1P(t: Nat, u: Nat) -> Real:
    return B0P(teP(t),teP(u)) if u<=t else 0
@table(ntP(), nK())
def B2P(t: Nat, j: Nat) -> Real:
    return sum((vcP(j,e)*B1P(max(t,viP(j,e)),min(t,viP(j,e)))) for e in range(nzP()))
@table(nK(), ntP())
def B3P(j: Nat, t: Nat) -> Real:
    return B2P(t,j)
@table(nK(), nK())
def B4P(j: Nat, i: Nat) -> Real:
    return sum((vcP(i,e)*B3P(j,viP(i,e))) for e in range(nzP()))
@table(nK()+nl(), nK())
def SVP(i: Nat, j: Nat) -> Real:
    return sum((vcP(j,e)*SmP(i,viP(j,e))) for e in range(nzP()))
@table(nK()+nl(), nK())
def SAP(i: Nat, j: Nat) -> Real:
    return sum((vcP(j,e)*SIP(i,viP(j,e))) for e in range(nzP()))
@table(nK()+nl(), nK()+nl())
def SSP(i: Nat, j: Nat) -> Real:
    return ov(idn(i),idn(j))
@table(nK(), nK()+nf)
def fVP(j: Nat, k: Nat) -> Real:
    return sum((fc1(k,t)*SVP(fi1(k,t),j)) for t in range(fn1(k)))
@table(nK(), nK()+nf)
def fAP(j: Nat, k: Nat) -> Real:
    return sum((fc1(k,t)*SAP(fi1(k,t),j)) for t in range(fn1(k)))
@table(nK()+nl(), nK()+nf)
def fSP(j: Nat, k: Nat) -> Real:
    return sum((fc1(k,t)*SSP(fi1(k,t),j)) for t in range(fn1(k)))
@table(nK()+nf, nK()+nf)
def ffP(k: Nat, l: Nat) -> Real:
    return sum((fc1(l,t)*fSP(fi1(l,t),k)) for t in range(fn1(l)))
@table(nK(), nK()+nf)
def YP(j: Nat, k: Nat) -> Real:
    return (sum((fVP(j,l)*ffP(k,l)) for l in range(nK()+nf))+fAP(j,k)-fSP(idn(j),k))/gP-fVP(j,k)
@table(nK(), nK()+nf)
def ZP(j: Nat, k: Nat) -> Real:
    return (fAP(j,k)-fSP(idn(j),k))/gP
@table(nK(), nK())
def GP(i: Nat, j: Nat) -> Real:
    return 2*SVP(idn(i),j)+B4P(j,i)+(SSP(idn(i),idn(j))-SAP(idn(i),j)-SAP(idn(j),i))/gP+sum((fVP(i,k)*YP(j,k)+fVP(j,k)*ZP(i,k)) for k in range(nK()+nf))
def ntQ() -> Nat: ...
def teQ(i: Nat) -> Nat: ...
def nzQ() -> Nat: ...
def viQ(i: Nat, j: Nat) -> Nat: ...
def vcQ(i: Nat, j: Nat) -> Real: ...
@table(ns(), ntQ())
def SmQ(i: Nat, t: Nat) -> Real:
    return ov(bL(i),teQ(t))
@table(nl(), ntQ())
def SIQ(i: Nat, t: Nat) -> Real:
    return AF(bL(i),teQ(t))-sh0*SmQ(i,t)
def B0Q(i: Nat, j: Nat) -> Real:
    return (AAF(i,j)-sh0*sh0*ov(i,j))/gQ-(1+2*sh0/gQ)*(AF(i,j)-sh0*ov(i,j))
@table(ntQ(), ntQ())
def B1Q(t: Nat, u: Nat) -> Real:
    return B0Q(teQ(t),teQ(u)) if u<=t else 0
@table(ntQ(), nl())
def B2Q(t: Nat, j: Nat) -> Real:
    return sum((vcQ(j,e)*B1Q(max(t,viQ(j,e)),min(t,viQ(j,e)))) for e in range(nzQ()))
@table(nl(), ntQ())
def B3Q(j: Nat, t: Nat) -> Real:
    return B2Q(t,j)
@table(nl(), nl())
def B4Q(j: Nat, i: Nat) -> Real:
    return sum((vcQ(i,e)*B3Q(j,viQ(i,e))) for e in range(nzQ()))
@table(ns(), nl())
def SVQ(i: Nat, j: Nat) -> Real:
    return sum((vcQ(j,e)*SmQ(i,viQ(j,e))) for e in range(nzQ()))
@table(nl(), nl())
def SAQ(i: Nat, j: Nat) -> Real:
    return sum((vcQ(j,e)*SIQ(i,viQ(j,e))) for e in range(nzQ()))
@table(nl(), nl())
def SSQ(i: Nat, j: Nat) -> Real:
    return ov(bL(i),bL(j))
@table(nl(), nf)
def fVQ(j: Nat, k: Nat) -> Real:
    return sum((fc2(k,t)*SVQ(fi2(k,t),j)) for t in range(fn2(k)))
@table(nl(), nf)
def fAQ(j: Nat, k: Nat) -> Real:
    return sum((fc2(k,t)*SAQ(fi2(k,t),j)) for t in range(fn2(k)))
@table(nl(), nf)
def fSQ(j: Nat, k: Nat) -> Real:
    return sum((fc2(k,t)*SSQ(fi2(k,t),j)) for t in range(fn2(k)))
@table(nf, nf)
def ffQ(k: Nat, l: Nat) -> Real:
    return sum((fc2(l,t)*fSQ(fi2(l,t),k)) for t in range(fn2(l)))
@table(nl(), nf)
def YQ(j: Nat, k: Nat) -> Real:
    return (sum((fVQ(j,l)*ffQ(k,l)) for l in range(nf))+fAQ(j,k)-fSQ(idn(j),k))/gQ-fVQ(j,k)
@table(nl(), nf)
def ZQ(j: Nat, k: Nat) -> Real:
    return (fAQ(j,k)-fSQ(idn(j),k))/gQ
@table(nl(), nl())
def GQ(i: Nat, j: Nat) -> Real:
    return 2*SVQ(idn(i),j)+B4Q(j,i)+(SSQ(idn(i),idn(j))-SAQ(idn(i),j)-SAQ(idn(j),i))/gQ+sum((fVQ(i,k)*YQ(j,k)+fVQ(j,k)*ZQ(i,k)) for k in range(nf))
def ntR() -> Nat: ...
def teR(i: Nat) -> Nat: ...
def nzR() -> Nat: ...
def viR(i: Nat, j: Nat) -> Nat: ...
def vcR(i: Nat, j: Nat) -> Real: ...
@table(ns(), ntR())
def SmR(i: Nat, t: Nat) -> Real:
    return ov(bL(i),teR(t))
@table(ns(), ntR())
def SIR(i: Nat, t: Nat) -> Real:
    return AC(bL(i),teR(t))-sh0*SmR(i,t)
def B0R(i: Nat, j: Nat) -> Real:
    return (AAC(i,j)-sh0*sh0*ov(i,j))/gR-(1+2*sh0/gR)*(AC(i,j)-sh0*ov(i,j))
@table(ntR(), ntR())
def B1R(t: Nat, u: Nat) -> Real:
    return B0R(teR(t),teR(u)) if u<=t else 0
@table(ntR(), ns()-nl())
def B2R(t: Nat, j: Nat) -> Real:
    return sum((vcR(j,e)*B1R(max(t,viR(j,e)),min(t,viR(j,e)))) for e in range(nzR()))
@table(ns()-nl(), ntR())
def B3R(j: Nat, t: Nat) -> Real:
    return B2R(t,j)
@table(ns()-nl(), ns()-nl())
def B4R(j: Nat, i: Nat) -> Real:
    return sum((vcR(i,e)*B3R(j,viR(i,e))) for e in range(nzR()))
@table(ns(), ns()-nl())
def SVR(i: Nat, j: Nat) -> Real:
    return sum((vcR(j,e)*SmR(i,viR(j,e))) for e in range(nzR()))
@table(ns(), ns()-nl())
def SAR(i: Nat, j: Nat) -> Real:
    return sum((vcR(j,e)*SIR(i,viR(j,e))) for e in range(nzR()))
@table(ns(), ns())
def SSR(i: Nat, j: Nat) -> Real:
    return ov(bL(i),bL(j))
@table(ns()-nl(), nf)
def fVR(j: Nat, k: Nat) -> Real:
    return sum((fc2(k,t)*SVR(fi2(k,t),j)) for t in range(fn2(k)))
@table(ns()-nl(), nf)
def fAR(j: Nat, k: Nat) -> Real:
    return sum((fc2(k,t)*SAR(fi2(k,t),j)) for t in range(fn2(k)))
@table(ns(), nf)
def fSR(j: Nat, k: Nat) -> Real:
    return sum((fc2(k,t)*SSR(fi2(k,t),j)) for t in range(fn2(k)))
@table(nf, nf)
def ffR(k: Nat, l: Nat) -> Real:
    return sum((fc2(l,t)*fSR(fi2(l,t),k)) for t in range(fn2(l)))
@table(ns()-nl(), nf)
def YR(j: Nat, k: Nat) -> Real:
    return (sum((fVR(j,l)*ffR(k,l)) for l in range(nf))+fAR(j,k)-fSR(ofR(j),k))/gR-fVR(j,k)
@table(ns()-nl(), nf)
def ZR(j: Nat, k: Nat) -> Real:
    return (fAR(j,k)-fSR(ofR(j),k))/gR
@table(ns()-nl(), ns()-nl())
def GR(i: Nat, j: Nat) -> Real:
    return 2*SVR(ofR(i),j)+B4R(j,i)+(SSR(ofR(i),ofR(j))-SAR(ofR(i),j)-SAR(ofR(j),i))/gR+sum((fVR(i,k)*YR(j,k)+fVR(j,k)*ZR(i,k)) for k in range(nf))
assert psd(nK(),lambda i,j: dlt(i,j)-cs(i)*cs(j)*GP(i,j))
@table(ntR(), ntQ())
def X0(u: Nat, t: Nat) -> Real:
    return AF(teR(u),teQ(t))
@table(nl(), ntR())
def X1(i: Nat, u: Nat) -> Real:
    return sum((vcQ(i,e)*X0(u,viQ(i,e))) for e in range(nzQ()))
def X2(i: Nat, j: Nat) -> Real:
    return sum((vcR(j,e)*X1(i,viR(j,e))) for e in range(nzR()))
@table(ns(), ns())
def GM(i: Nat, j: Nat) -> Real:
    return (GQ(i,j) if j<nl() else 2*(SVQ(ofR(j-nl()),i)+SVR(i,j-nl())-X2(i,j-nl())-sum((fVQ(i,k)*fVR(j-nl(),k)) for k in range(nf)))) if i<nl() else (0 if j<nl() else GR(i-nl(),j-nl()))
@table(mL, nL)
def LC(r: Nat, t: Nat) -> Real:
    return sum((Lp(r,a)*CL(a,t)) for a in range(mL))
def ul(k: Nat) -> Nat:
    return nL+ue(k)
def ui(k: Nat, t: Nat) -> Nat:
    return t if t<nL else ud(k,t-nL)
def uk(m: Nat) -> Nat:
    return 0 if m<un(0) else 1 if m-un(0)<un(1) else 2
def um(m: Nat) -> Nat:
    return m if m<un(0) else m-un(0) if m-un(0)<un(1) else m-un(0)-un(1)
nR = n2()+(mL+(un(0)+(un(1)+un(2))))
def Ln(r: Nat) -> Nat:
    return nl() if r<n2() else nL if r-n2()<mL else ul(uk(r-n2()-mL))
@table(nR, nx2())
def Li(r: Nat, t: Nat) -> Nat:
    return t if r<n2() else t if r-n2()<mL else ui(uk(r-n2()-mL),t)
@table(nR, nx2())
def Lc(r: Nat, t: Nat) -> Real:
    return 0 if Ln(r)<=t else f2(r,t) if r<n2() else LC(r-n2(),t) if r-n2()<mL else UU(uk(r-n2()-mL),um(r-n2()-mL),t)
@table(ns(), nR)
def GT(i: Nat, r: Nat) -> Real:
    return sum((Lc(r,t)*GM(i,Li(r,t))) for t in range(Ln(r)))
@table(nR, ns())
def GU(r: Nat, i: Nat) -> Real:
    return GT(i,r)
@table(nR, nR)
def GW(s: Nat, r: Nat) -> Real:
    return sum((Lc(r,t)*GU(s,Li(r,t))) for t in range(Ln(r)))
assert psd(nR,lambda i,j: dlt(i,j)-GW(j,i))
# N-representability certificate
def r0() -> Nat: ...
def r1() -> Nat: ...
def rq() -> Nat: ...
def B0(i: Nat, j: Nat, k: Nat) -> Real: ...
def B1(i: Nat, j: Nat, k: Nat) -> Real: ...
def BQ(i: Nat, j: Nat, k: Nat) -> Real: ...
def t0(i: Nat) -> Real: ...
def Y0(i: Nat, j: Nat) -> Real: ...
def Y1(i: Nat, j: Nat) -> Real: ...
def t2() -> Real: ...
def bq(a: Nat, b: Nat, r: Nat) -> Real:
    return BQ(max(a,b),min(a,b),r)
@table(mL, mL, mL, mL)
def ZT0(a: Nat, b: Nat, c: Nat, d: Nat) -> Real:
    return sum((B0(a,b,r)*B0(c,d,r)) for r in range(r0())) if c<=a else 0
def Z0(a: Nat, b: Nat, c: Nat, d: Nat) -> Real:
    return ZT0(a,b,c,d) if c<=a else ZT0(c,d,a,b)
@table(mL, mL, mL, mL)
def ZT1(a: Nat, b: Nat, c: Nat, d: Nat) -> Real:
    return sum((B1(a,b,r)*B1(c,d,r)) for r in range(r1())) if c<=a else 0
def Z1(a: Nat, b: Nat, c: Nat, d: Nat) -> Real:
    return ZT1(a,b,c,d) if c<=a else ZT1(c,d,a,b)
@table(mL, mL)
def yy(a: Nat, b: Nat) -> Real:
    return sum((Y1(r,a)*Y1(r,b)-Y0(r,a)*Y0(r,b)) for r in range(mL))
@table(mL)
def y1(r: Nat) -> Real:
    return sum((Y1(r,k)*Y1(r,k)) for k in range(mL))
cc = sum((t0(r)*t0(r)) for r in range(r0()))+sum((2*sum((bq(a,b,r)*bq(a,b,r)) for a in range(mL) for b in range(mL))) for r in range(rq()))+sum((12*y1(r)) for r in range(mL))+30*(t2()*t2())
@table(mL, mL)
def hh(a: Nat, b: Nat) -> Real:
    return sum((sum((B0(k,a,r)*B0(k,b,r)) for k in range(mL))+2*t0(r)*B0(a,b,r)) for r in range(r0()))+sum((3*sum((B1(k,a,r)*B1(k,b,r)) for k in range(mL))) for r in range(r1()))-sum((2*sum((bq(k,a,r)*bq(k,b,r)) for k in range(mL))) for r in range(rq()))-5*yy(a,b)-(2*sum((y1(r)) for r in range(mL))+10*(t2()*t2()))*dlt(a,b)
def WW(a: Nat, b: Nat, c: Nat, d: Nat) -> Real:
    return Z0(c,a,b,d)-Z1(c,a,b,d)-2*Z1(d,a,b,c)+sum((bq(b,a,r)*bq(d,c,r)) for r in range(rq()))+(yy(a,c)+t2()*t2()*dlt(a,c))*dlt(b,d)
assert psd(mL,lambda a,b: sum((Lp(r,a)*Lp(r,b)) for r in range(mL))-sd()*sd()*dlt(a,b)-hh(a,b))
# Inner projection of the repulsion, with three cusp functions
def DD(i: Nat, j: Nat, k: Nat) -> Real: ...
def cd(i: Nat, j: Nat) -> Real: ...
def fp(i: Nat, j: Nat, k: Nat) -> Real: ...
def Ay(i: Nat, j: Nat, k: Nat) -> Real: ...
def AY(k: Nat, a: Nat, b: Nat) -> Real:
    return Ay(k,max(a,b),min(a,b))
def gix(k: Nat, t: Nat) -> Nat:
    return bL(ui(k,t))
def ee(m: Nat, n: Nat) -> Real:
    return e0L(m,n) if pa(n)<=pa(m) else e0L(n,m)
@table(3, nx2()-nL, nL, 5)
def pg(k: Nat, t: Nat, i: Nat, c: Nat) -> Real:
    return pd(bL(i),bL(ud(k,t)),c)
@table(3, nL, nL)
def K0(k: Nat, i: Nat, j: Nat) -> Real:
    return sum((0 if cd(k,t)==0 else cd(k,t)*(pg(k,t,i,4)*pg(k,t,j,4)*kL(pg(k,t,i,3)+pg(k,t,j,3),sqr(pg(k,t,i,0)-pg(k,t,j,0))+sqr(pg(k,t,i,1)-pg(k,t,j,1))+sqr(pg(k,t,i,2)-pg(k,t,j,2))))) for t in range(ue(k))) if j<=i else 0
def Kc(k: Nat, i: Nat, j: Nat) -> Real:
    return K0(k,max(i,j),min(i,j))
@table(nL, nL, 3)
def KT(i: Nat, j: Nat, k: Nat) -> Real:
    return sum((sum((DD(k,a,b)*ee(ix(i,a),ix(j,b))) for b in range(nL))) for a in range(nL))+Kc(k,i,j)
def KD(k: Nat, i: Nat, j: Nat) -> Real:
    return KT(i,j,k)
@table(3, nL, mL)
def K1(k: Nat, i: Nat, b: Nat) -> Real:
    return sum((CL(b,j)*KD(k,i,j)) for j in range(nL))
@table(3, mL, mL)
def K2(k: Nat, a: Nat, b: Nat) -> Real:
    return sum((CL(a,i)*K1(k,i,b)) for i in range(nL))
def eg(i: Nat, j: Nat) -> Real:
    return pd(i,j,4)*pd(i,j,4)*kL(pd(i,j,3)+pd(i,j,3),sqr(pd(i,j,0)-pd(i,j,0))+sqr(pd(i,j,1)-pd(i,j,1))+sqr(pd(i,j,2)-pd(i,j,2)))
@table(3, 3)
def rho(k: Nat, l: Nat) -> Real:
    return sum((DD(k,i,j)*KD(l,i,j)) for i in range(nL) for j in range(nL))+sum((DD(l,i,j)*Kc(k,i,j)) for i in range(nL) for j in range(nL))+sum((cd(k,t)*sum((cd(l,u)*eg(bL(ud(k,t)),bL(ud(l,u)))) for u in range(ue(l)))) for t in range(ue(k)))
@table(3, mL, nL)
def F1(k: Nat, a: Nat, j: Nat) -> Real:
    return sum((fp(k,a,b)*CL(b,j)) for b in range(mL))
@table(3, nx2(), nx2())
def Sl(k: Nat, t: Nat, u: Nat) -> Real:
    return ov(gix(k,t),gix(k,u))
@table(3, nx2(), nx2())
def Ut(k: Nat, t: Nat, m: Nat) -> Real:
    return UU(k,m,t)
@table(3, nx2(), nx2())
def Vt(k: Nat, t: Nat, m: Nat) -> Real:
    return VV(k,m,t)
@table(3, nx2(), nx2())
def UV(k: Nat, t: Nat, u: Nat) -> Real:
    return sum((Ut(k,t,m)*Vt(k,u,m)) for m in range(un(k))) if t<ul(k) and u<ul(k) else 0
@table(3, nx2(), nx2())
def EM(k: Nat, t: Nat, u: Nat) -> Real:
    return (DD(k,t,u)-sum((CL(a,t)*F1(k,a,u)) for a in range(mL)) if u<nL else 0) if t<nL else (cd(k,t-nL) if t==u else 0)
@table(3, nx2(), nx2())
def E1(k: Nat, t: Nat, u: Nat) -> Real:
    return EM(k,t,u)-UV(k,t,u)-UV(k,u,t)
@table(3, nx2(), nx2())
def E2(k: Nat, t: Nat, u: Nat) -> Real:
    return E1(k,u,t)
eta = 0.0000003
@table(3)
def cost(k: Nat) -> Real:
    return show(2*sum((sum((VV(k,m,t)*sum((VV(k,m,u)*Sl(k,t,u)) for u in range(ul(k)))) for t in range(ul(k)))) for m in range(un(k))))
@table(3)
def en(k: Nat) -> Real:
    return show(sum((sum((E1(k,t,v)*Sl(k,u,v)) for v in range(ul(k)))*sum((E2(k,u,v)*Sl(k,t,v)) for v in range(ul(k)))) for t in range(ul(k)) for u in range(ul(k))))
@table(3, mL, mL)
def Aw(k: Nat, c: Nat, d: Nat) -> Real:
    return (cost(k)+en(k)/eta)*AY(k,c,d)-2*fp(k,c,d)+sum((rho(k,l)*AY(l,c,d)) for l in range(3))
def Wt(a: Nat, b: Nat, c: Nat, d: Nat) -> Real:
    return 2*WW(a,b,c,d)+sum((AY(k,a,b)*Aw(k,c,d)) for k in range(3))
np = tr(mL)
def sn(s: Nat) -> Real:
    return 1 if s==0 else -1
def W1(s: Nat, a: Nat, b: Nat, n: Nat) -> Real:
    return th(pa(n),pb(n))*(Wt(a,b,pa(n),pb(n))+sn(s)*Wt(a,b,pb(n),pa(n)))
@table(2, np, np)
def W2(s: Nat, m: Nat, n: Nat) -> Real:
    return th(pa(m),pb(m))*(W1(s,pa(m),pb(m),n)+sn(s)*W1(s,pb(m),pa(m),n))
@table(2, np, np)
def W3(s: Nat, m: Nat, n: Nat) -> Real:
    return (W2(s,m,n)+W2(s,n,m))/2
def R0(s: Nat, m: Nat, n: Nat) -> Real:
    return (erL(ix(pa(m),pa(n)),ix(pb(m),pb(n)))+sn(s)*erL(ix(pa(m),pb(n)),ix(pb(m),pa(n))))/2
@table(2, np, np)
def RR(s: Nat, m: Nat, n: Nat) -> Real:
    return R0(s,m,n)+dlt(m,n)*(s*dlt(pa(m),pb(m)))
@table(2, np, np)
def WR(s: Nat, n: Nat, k: Nat) -> Real:
    return sum((RR(s,n,l)*W3(s,k,l)) for l in range(np))
@table(2, np, np)
def RW(s: Nat, m: Nat, n: Nat) -> Real:
    return sum((RR(s,m,k)*WR(s,n,k)) for k in range(np)) if n<=m else 0
@table(2, 3, np)
def AR(s: Nat, k: Nat, m: Nat) -> Real:
    return sum((RR(s,m,n)*(th(pa(n),pb(n))*(AY(k,pa(n),pb(n))+sn(s)*AY(k,pb(n),pa(n))))) for n in range(np))
def Rc(s: Nat, k: Nat, m: Nat) -> Real:
    return (K2(k,pa(m),pb(m))+sn(s)*K2(k,pb(m),pa(m)))/2
assert all((psd(np,lambda m,n: RR(s,m,n)-0.0001*dlt(m,n))) for s in range(2))
assert all((psd(np,lambda m,n: RR(s,m,n)-RW(s,max(m,n),min(m,n))-2*sum((AR(s,k,m)*Rc(s,k,n)) for k in range(3)))) for s in range(2))
assert all((pb(m)<=pa(m) and pa(m)<mL) for m in range(np))
assert -14.498358<=show(enuc+6*lam()-cc-45*eta)
```

The certificate's arrays, by value or by size: ng = 4871; gr: 4871; gx: 4871 × 3; pa: 20100; pb: 20100; oU = 4783; NU = 88; MU = 50; c0U: 50 × 88; NL = 104; ML = 50; c0L: 50 × 104; nD = 14000; dc: 14000; dd: 14000 × 6; pm: 36 × 6; sg: 36; mu: 36 × 36; sw: 6 × 6; UB = -14.4072600001; nqF = 88; raF: 88; rwF: 88; rnF: 88; rcF = [0.4310531837271766, 0.07537648253822957, 0.07537648253822957, 0.07537648253822957]; dF = [8.0008e-07, 6.000599999999999e-07, 6.000599999999999e-07, 6.000599999999999e-07]; nqC = 19; raC: 19; rwC: 19; rnC = [0, 0, 0, 0, 0, 0, 0, 1, 1, 1, 1, 2, 2, 2, 2, 3, 3, 3, 3]; rcC = [0.536639730157044, 0.22156926783230205, 0.22156926783230205, 0.22156926783230205]; dC = [0.0052, 0.0025, 0.0025, 0.0025]; rr: 4 × 4; rm = [[2029272, 76009], [650519, 76009], [650519, 76009], [650519, 76009]]; lam = -0.19; lv0 = 1.09; lv1 = 0.64; gaL = 0.384; cs: 955; nK = 955; na = 142; ax: 3 × 144; li: 3 × 144 × 976; ui2: 3 × 144 × 976; wl: 955; wu: 955; ntP = 1620; teP: 1620; nzP = 230; viP: 955 × 230; vcP: 955 × 230; ntQ = 370; teQ: 370; nzQ = 370; viQ: 184 × 370; vcQ: 184 × 370; ntR = 850; teR: 850; nzR = 200; viR: 804 × 200; vcR: 804 × 200; nl = 184; ns = 988; n2 = 53; f2: 53 × 184; sd = 3.872983346207417; Lp: 50 × 50; un = [254, 354, 254]; ue = [304, 404, 304]; ud: 3 × 404; UU: 3 × 508 × 508; VV: 3 × 508 × 508; nx2 = 508; cd: 3 × 404; DD: 3 × 104 × 104; fp: 3 × 50 × 50; Ay: 3 × 50 × 50; r0 = 310; r1 = 254; rq = 4; ….

The calls to `show` printed:

```text
[-2.134259390361550445633426e-6 +/- 2.45e-15]
[0.007913047295390171290852716 +/- 1.33e-24]
[0.008682199499219762310120983 +/- 7.96e-24]
[0.007193675188810423807878941 +/- 8.25e-25]
[1.988407895289765651466777e-15 +/- 5.10e-18]
[7.464794094146152554780492e-14 +/- 4.17e-17]
[2.549774762166752817422589e-15 +/- 6.97e-18]
[-14.49835687964702676596254 +/- 4.70e-24]
```

## Proof

Comments that start with `-->` or `/->` are Lean's own output: what is new in the first goal and its hypotheses before the next tactic, apart from very long entries. In them, … is a subterm that hasn't changed since that goal or hypothesis was last shown.

```lean
open MeasureTheory Function Finset Real Filter Topology
noncomputable section
set_option maxHeartbeats 1000000
namespace Z
section
variable {α β ι κ : Type*} [MeasureSpace α] [MeasureSpace β] {f g : α → ℝ} {c d : ℝ}
structure HI (f : α → ℝ) (c : ℝ) : Prop where
  i : Integrable f
  e : ∫ x, f x = c
lemma hi (h : Integrable f) : HI f (∫ x, f x) := ⟨h, rfl⟩
lemma HI.cg (h : HI f c) (a : ∀ x, g x = f x) (b : d = c) : HI g d := by rwa [funext a, b]
lemma HI.v (h : HI f c) (b : d = c) : HI f d := by rwa [b]

lemma HI.add (h : HI f c) (k : HI g d) : HI (fun x => f x + g x) (c + d) :=
  ⟨h.i.add k.i, by rw [integral_add h.i k.i, h.e, k.e]⟩
lemma HI.sub (h : HI f c) (k : HI g d) : HI (fun x => f x - g x) (c - d) :=
  ⟨h.i.sub k.i, by rw [integral_sub h.i k.i, h.e, k.e]⟩
lemma HI.mul (h : HI f c) (d : ℝ) : HI (fun x => d * f x) (d * c) :=
  ⟨h.i.const_mul d, by rw [integral_const_mul, h.e]⟩
lemma HI.sum (s : Finset ι) {f : ι → α → ℝ} {c : ι → ℝ} (h : ∀ i ∈ s, HI (f i) (c i)) :
    HI (fun x => ∑ i ∈ s, f i x) (∑ i ∈ s, c i) :=
  ⟨integrable_finset_sum _ fun i a => (h i a).i, by
    rw [integral_finset_sum _ fun i a => (h i a).i]; exact sum_congr rfl fun i a => (h i a).e⟩
lemma HI.ae (h : HI f c) (k : HI g d) (l : ∀ᵐ x, f x ≤ g x) : c ≤ d := by
  rw [← h.e, ← k.e]; exact integral_mono_ae h.i k.i l
lemma HI.le (h : HI f c) (k : HI g d) (l : ∀ x, f x ≤ g x) : c ≤ d := h.ae k (.of_forall l)
lemma HI.prod [SFinite (volume : Measure α)] [SFinite (volume : Measure β)] {g : β → ℝ} (h : HI f c) (k : HI g d) :
    HI (fun x : α × β => f x.1 * g x.2) (c * d) :=
  ⟨h.i.mul_prod k.i, by rw [← h.e, ← k.e]; exact integral_prod_mul f g⟩
lemma HI.mp (h : HI f c) {T : β → α} (t : MeasurePreserving T) : HI (fun x => f (T x)) c :=
  ⟨t.integrable_comp_of_integrable h.i, by
    rw [← h.e, ← t.map_eq, integral_map t.aemeasurable (t.map_eq ▸ h.i.1)]⟩
lemma HI.fub [SFinite (volume : Measure α)] [SFinite (volume : Measure β)] {f : α × β → ℝ} (h : HI f c) :
    HI (fun x => ∫ y, f (x, y)) c :=
  ⟨h.i.integral_prod_left, by rw [← h.e]; exact (integral_prod f h.i).symm⟩
lemma HI.pi [Fintype ι] [SigmaFinite (volume : Measure α)] {f : ι → α → ℝ} {c : ι → ℝ} (h : ∀ i, HI (f i) (c i)) :
    HI (fun x : ι → α => ∏ i, f i (x i)) (∏ i, c i) := …  -- left out, as it's much like another proof
end
lemma HI.f {α : Type*} [MeasureSpace α] {u g : α → ℝ} {c} (h : HI u c) (a : ∀ x, g x = u x) : HI g c := h.cg a rfl
def HS (α : Type) [MeasureSpace α] [TopologicalSpace α] : Submodule ℝ (α → ℝ) where
  carrier := {f | Continuous f ∧ Integrable f ∧ ∃ C, ∀ x, ‖f x‖ ≤ C}
  zero_mem' := ⟨continuous_const, integrable_zero _ _ _, 0, by simp⟩
  add_mem' := fun ⟨a, b, C, c⟩ ⟨d, e, D, f⟩ => ⟨a.add d, b.add e, C + D, fun x => norm_add_le_of_le (c x) (f x)⟩
  smul_mem' := fun r _ ⟨a, b, C, c⟩ => ⟨a.const_smul r, b.smul r, ‖r‖ * C, fun x => norm_mul_le_of_le le_rfl (c x)⟩
def H (α : Type) [MeasureSpace α] [TopologicalSpace α] : Type := HS α
section
variable {α : Type} {ι : Type*} [MeasureSpace α] [TopologicalSpace α]
instance : AddCommGroup (H α) := inferInstanceAs (AddCommGroup (HS α))
instance : Module ℝ (H α) := inferInstanceAs (Module ℝ (HS α))
instance : FunLike (H α) α ℝ := ⟨fun f => f.1, Subtype.val_injective⟩
def mk (f : α → ℝ) (h : f ∈ HS α) : H α := ⟨f, h⟩
@[simp] lemma mk_a (f : α → ℝ) (h x) : mk f h x = f x := rfl
variable (f g : H α) (x : α)
@[ext] lemma H.ext {f g : H α} (h : ∀ x, f x = g x) : f = g := DFunLike.ext _ _ h
@[simp] lemma add_a : (f + g) x = f x + g x := rfl
@[simp] lemma sub_a : (f - g) x = f x - g x := rfl
@[simp] lemma neg_a : (-f) x = -f x := rfl
@[simp] lemma zero_a : (0 : H α) x = 0 := rfl
@[simp] lemma smul_a (c : ℝ) : (c • f) x = c * f x := rfl
@[simp] lemma sum_a (s : Finset ι) (f : ι → H α) : (∑ i ∈ s, f i) x = ∑ i ∈ s, f i x := by
  induction s using Finset.cons_induction <;> simp [*]
@[fun_prop] lemma H.c : Continuous f := f.2.1
lemma H.i : Integrable f := f.2.2.1
lemma H.b : ∃ C, ∀ x, ‖f x‖ ≤ C := f.2.2.2
lemma H.mi {g : α → ℝ} (h : Integrable g) : Integrable fun x => f x * g x :=
  let ⟨_, c⟩ := f.b; h.bdd_mul f.i.1 (.of_forall c)
lemma H.bm [OpensMeasurableSpace α] {g : α → ℝ} (h : Continuous g) (b : ∃ C, ∀ x, ‖g x‖ ≤ C) : (fun x => g x * f x) ∈ HS α :=
  let ⟨_, c⟩ := f.b; let ⟨_, d⟩ := b
  ⟨h.mul f.c, f.i.bdd_mul h.aestronglyMeasurable (.of_forall d), _, fun x => norm_mul_le_of_le (d x) (c x)⟩
def ip : H α →ₗ[ℝ] H α →ₗ[ℝ] ℝ := LinearMap.mk₂ ℝ (fun f g => ∫ x, f x * g x)
  (fun f g h => by simp [add_mul, integral_add (f.mi h.i) (g.mi h.i)])
  (fun c f g => by simp [mul_assoc, integral_const_mul])
  (fun f g h => by simp [mul_add, integral_add (f.mi g.i) (f.mi h.i)])
  (fun c f g => by simp [mul_left_comm _ c, integral_const_mul])
lemma ip_def : ip f g = ∫ x, f x * g x := rfl
lemma hip : HI (fun x => f x * g x) (ip f g) := hi (f.mi g.i)
lemma ipc : ip f g = ip g f := by simp [ip_def, mul_comm]
lemma ip0 : 0 ≤ ip f f := integral_nonneg fun _ => mul_self_nonneg _
lemma ip_sl (s : Finset ι) (c : ι → ℝ) (f : ι → H α) : ip (∑ i ∈ s, c i • f i) g = ∑ i ∈ s, c i * ip (f i) g := by simp
lemma ip_sr (s : Finset ι) (c : ι → ℝ) (f : ι → H α) : ip g (∑ i ∈ s, c i • f i) = ∑ i ∈ s, c i * ip g (f i) := by simp
lemma ip_cs : ip f g ^ 2 ≤ ip f f * ip g g := …  -- left out, as it's much like another proof
end
section
variable {Y : Type} [MeasureSpace Y] [TopologicalSpace Y] [BorelSpace Y] [SecondCountableTopology Y] [SigmaFinite (volume : Measure Y)] {n : ℕ}
lemma mpP (σ : Equiv.Perm (Fin n)) : MeasurePreserving fun x : Fin n → Y => x ∘ σ :=
  volume_preserving_arrowCongr' σ.symm (.refl Y) (.id _)
lemma mpT : MeasurePreserving fun x : Fin (n+1) → Y => (Fin.tail x, x 0) :=
  Measure.measurePreserving_swap.comp (volume_preserving_piFinSuccAbove (fun _ : Fin (n+1) => Y) 0)
lemma mpC : MeasurePreserving fun x : (Fin n → Y) × Y => (Fin.cons x.2 x.1 : Fin (n+1) → Y) := by
  have := (volume_preserving_piFinSuccAbove (fun _ : Fin (n+1) => Y) 0).symm.comp Measure.measurePreserving_swap
  --> this : MeasurePreserving (⇑(MeasurableEquiv.piFinSuccAbove (fun x => Y) 0).symm ∘ Prod.swap) (volume.prod volume) volume
  convert this using 1
  --> ⊢ (fun x => Fin.cons x.2 x.1) = ⇑(MeasurableEquiv.piFinSuccAbove (fun x => Y) 0).symm ∘ Prod.swap
  · ext x : 1; /-> x : (Fin n → Y) × Y  ⊢ Fin.cons x.2 x.1 = (⇑(MeasurableEquiv.piFinSuccAbove (fun x => Y) 0).symm ∘ Prod.swap) x -/ simp [MeasurableEquiv.piFinSuccAbove, Fin.consEquiv]
  --> ⊢ volume = volume.prod volume
  all_goals rfl
lemma cons_sw (x : Fin n → Y) (y : Y) (i : Fin n) : Fin.tail ((Fin.cons y x : Fin (n+1) → Y) ∘ Equiv.swap 0 i.succ) = update x i y := by
  ext k; /-> k : Fin n  ⊢ Fin.tail (Fin.cons y x ∘ ⇑(Equiv.swap 0 i.succ)) k = update x i y k -/ by_cases h : k = i <;> simp [Fin.tail, Equiv.swap_apply_def, h]
lemma mpU (i : Fin n) : MeasurePreserving fun x : (Fin n → Y) × Y => (update x.1 i x.2, x.1 i) := by
  convert (mpT (Y := Y)).comp ((mpP (Equiv.swap 0 i.succ)).comp mpC) using 1
  --> ⊢ … = (fun x => (Fin.tail x, x 0)) ∘ (fun x => x ∘ ⇑(Equiv.swap 0 i.succ)) ∘ fun x => Fin.cons x.2 x.1
  ext x : 1; /-> x : (Fin n → Y) × Y  ⊢ (update x.1 i x.2, x.1 i) = ((fun x => (Fin.tail x, x 0)) ∘ …) x -/ simp [cons_sw]
lemma mpU2 {i j : Fin n} (h : i ≠ j) : MeasurePreserving fun x : (Fin n → Y) × Y × Y => (update (update x.1 i x.2.1) j x.2.2, x.1 i, x.1 j) := by
  have A := measurePreserving_prodAssoc (volume : Measure (Fin n → Y)) (volume : Measure Y) (volume : Measure Y)
  --> A : MeasurePreserving (⇑MeasurableEquiv.prodAssoc) ((volume.prod volume).prod volume) (volume.prod (volume.prod volume))
  have s (i : Fin n) : MeasurePreserving fun x : (Fin n → Y) × Y × Y => (update x.1 i x.2.1, x.2.2, x.1 i) :=
    ((MeasurePreserving.id volume).prod Measure.measurePreserving_swap).comp (A.comp (((mpU i).prod (.id volume)).comp A.symm))
  convert (s j).comp (s i) using 1
  --> ⊢ … = (fun x => (update x.1 j x.2.1, x.2.2, x.1 j)) ∘ fun x => (update x.1 i x.2.1, x.2.2, x.1 i)
  ext x : 1; /-> x : (Fin n → Y) × Y × Y  ⊢ (update (update x.1 i x.2.1) j x.2.2, x.1 i, x.1 j) = ((fun x => (update x.1 j x.2.1, x.2.2, x.1 j)) ∘ fun x => (update x.1 i x.2.1, x.2.2, x.1 i)) x -/ simp [h.symm]
lemma HI.lift {F : (Fin n → Y) → ℝ} {c} (h : HI F c) (i : Fin n) (e : H Y) (he : ip e e = 1) :
    HI (fun x => ∫ y, F (update x i y) * (e (x i) * e (x i))) c :=
  ((h.prod (hip e e)).mp (mpU i)).fub.v (by simp [he])
lemma sl_i (i : Fin n) (b : H Y) (f : H (Fin n → Y)) (x) : Integrable fun y => b y * f (update x i y) :=
  let ⟨_, c⟩ := f.b; b.i.mul_bdd (Continuous.aestronglyMeasurable (by fun_prop)) (.of_forall fun _ => c _)
lemma E_mem (i : Fin n) (a b : H Y) (f : H (Fin n → Y)) : (fun x => a (x i) * ∫ y, b y * f (update x i y)) ∈ HS _ := by
  obtain ⟨C, c⟩ := f.b; obtain ⟨A, ha⟩ := a.b; obtain ⟨B, hb⟩ := b.b
  --> C : ℝ;  c : ∀ (x : Fin n → Y), ‖f x‖ ≤ C;  A : ℝ;  ha : ∀ (x : Y), ‖a x‖ ≤ A;  B : ℝ
  --> hb : ∀ (x : Y), ‖b x‖ ≤ B
  have k x : ∀ᵐ y, ‖b y * f (update x i y)‖ ≤ ‖b y‖ * C := .of_forall fun y => norm_mul_le_of_le le_rfl (c _)
  refine ⟨Continuous.mul (by fun_prop) (continuous_of_dominated (fun x => (sl_i i b f x).1) k (b.i.norm.mul_const C) (.of_forall fun y => by fun_prop)), ?_, _,
    fun x => norm_mul_le_of_le (ha _) (norm_integral_le_of_norm_le (b.i.norm.mul_const C) (k x))⟩
  --> ⊢ Integrable (fun x => a (x i) * ∫ (y : Y), b y * f (update x i y)) volume
  have := (((hi f.i).prod (hi a.i)).mp (mpU i)).i.bdd_mul (f := fun x => b x.2) (Continuous.aestronglyMeasurable (by fun_prop)) (.of_forall fun _ => hb _)
  --> this : Integrable (fun x => b x.2 * (f (update x.1 i x.2, x.1 i).1 * a (update x.1 i x.2, x.1 i).2)) volume
  refine ((hi this).fub.f fun x => ?_).i
  --> x : Fin n → Y
  --> ⊢ … = ∫ (y : Y), b (x, y).2 * (f (update (x, y).1 i (x, y).2, (x, y).1 i).1 * a (update (x, y).1 i (x, y).2, (x, y).1 i).2)
  rw [← integral_const_mul]; congr 1; ext; /-> x✝ : Y  ⊢ a (x i) * (b x✝ * f (update x i x✝)) = b (x, x✝).2 * (f (update (x, x✝).1 i (x, x✝).2, (x, x✝).1 i).1 * a (update (x, x✝).1 i (x, x✝).2, (x, x✝).1 i).2) -/ ring
def E (i : Fin n) : H Y →ₗ[ℝ] H Y →ₗ[ℝ] H (Fin n → Y) →ₗ[ℝ] H (Fin n → Y) where
  toFun a := LinearMap.mk₂ ℝ (fun b f => mk _ (E_mem i a b f))
    (fun f g h => by ext; /-> x✝ : Fin n → Y  ⊢ (mk (fun x => a (x i) * ∫ (y : Y), (f + g) y * h (update x i y)) ⋯) x✝ = (mk (fun x => a (x i) * ∫ (y : Y), f y * h (update x i y)) ⋯ + mk (fun x => a (x i) * ∫ (y : Y), g y * h (update x i y)) ⋯) x✝ -/ simp [add_mul, mul_add, integral_add, sl_i])
    (fun c f g => by ext; simp [mul_assoc, integral_const_mul]; /-> x✝ : Fin n → Y  ⊢ a (x✝ i) * (c * ∫ (a : Y), f a * g (update x✝ i a)) = c * (a (x✝ i) * ∫ (y : Y), f y * g (update x✝ i y)) -/ ring)
    (fun f g h => by ext; /-> x✝ : Fin n → Y  ⊢ (mk (fun x => a (x i) * ∫ (y : Y), f y * (g + h) (update x i y)) ⋯) x✝ = (mk (fun x => a (x i) * ∫ (y : Y), f y * g (update x i y)) ⋯ + mk (fun x => a (x i) * ∫ (y : Y), f y * h (update x i y)) ⋯) x✝ -/ simp [mul_add, integral_add, sl_i])
    (fun c f g => by ext; /-> x✝ : Fin n → Y  ⊢ (mk (fun x => a (x i) * ∫ (y : Y), f y * (c • g) (update x i y)) ⋯) x✝ = (c • mk (fun x => a (x i) * ∫ (y : Y), f y * g (update x i y)) ⋯) x✝ -/ simp [mul_left_comm _ c, integral_const_mul])
  map_add' a b := by ext; /-> x✝¹ : H (Fin n → Y);  x✝ : Fin n → Y  ⊢ (((LinearMap.mk₂ ℝ (fun b_1 f => mk (fun x => (a + b) (x i) * ∫ (y : Y), b_1 y * f (update x i y)) ⋯) ⋯ ⋯ ⋯ ⋯) x✝²) x✝¹) x✝ = (((LinearMap.mk₂ ℝ (fun b f => mk (fun x => a (x i) * ∫ (y : Y), b y * f (update x i y)) ⋯) ⋯ ⋯ ⋯ ⋯ + LinearMap.mk₂ ℝ (fun b_1 f => mk (fun x => b (x i) * ∫ (y : Y), b_1 y * f (update x i y)) ⋯) ⋯ ⋯ ⋯ ⋯) x✝²) x✝¹) x✝ -/ simp [add_mul]
  map_smul' a b := by ext; /-> x✝¹ : H (Fin n → Y);  x✝ : Fin n → Y  ⊢ (((LinearMap.mk₂ ℝ (fun b_1 f => mk (fun x => (a • b) (x i) * ∫ (y : Y), b_1 y * f (update x i y)) ⋯) ⋯ ⋯ ⋯ ⋯) x✝²) x✝¹) x✝ = ((((RingHom.id ℝ) a • LinearMap.mk₂ ℝ (fun b_1 f => mk (fun x => b (x i) * ∫ (y : Y), b_1 y * f (update x i y)) ⋯) ⋯ ⋯ ⋯ ⋯) x✝²) x✝¹) x✝ -/ simp [mul_assoc]
variable (i j : Fin n) (a b c d : H Y) (f g : H (Fin n → Y))
lemma E_a (x) : E i a b f x = a (x i) * ∫ y, b y * f (update x i y) := rfl
lemma E_hi : HI (fun x : (Fin n → Y) × Y => f x.1 * a (x.1 i) * (b x.2 * g (update x.1 i x.2))) (ip f (E i a b g)) := by
  obtain ⟨C, c⟩ := g.b; obtain ⟨A, ha⟩ := a.b
  --> C : ℝ;  c : ∀ (x : Fin n → Y), ‖g x‖ ≤ C;  A : ℝ;  ha : ∀ (x : Y), ‖a x‖ ≤ A
  have := hi (((hi f.i).prod (hi b.i)).i.bdd_mul (f := fun x => a (x.1 i) * g (update x.1 i x.2)) (Continuous.aestronglyMeasurable (by fun_prop)) (.of_forall fun _ => norm_mul_le_of_le (ha _) (c _)))
  --> this : HI (fun x => a (x.1 i) * g (update x.1 i x.2) * (f x.1 * b x.2)) (∫ (x : (Fin n → Y) × Y), a (x.1 i) * g (update x.1 i x.2) * (f x.1 * b x.2))
  refine this.cg (fun x => by ring) (this.fub.f fun x => ?_).e
  --> x : Fin n → Y
  --> ⊢ f x * ((((E i) a) b) g) x = ∫ (y : Y), a ((x, y).1 i) * g (update (x, y).1 i (x, y).2) * (f (x, y).1 * b (x, y).2)
  rw [E_a, ← integral_const_mul, ← integral_const_mul]; congr 1; ext; /-> x✝ : Y  ⊢ f x * (a (x i) * (b x✝ * g (update x i x✝))) = a ((x, x✝).1 i) * g (update (x, x✝).1 i (x, x✝).2) * (f (x, x✝).1 * b (x, x✝).2) -/ ring
lemma E_adj : ip (E i a b f) g = ip f (E i b a g) := by
  rw [ipc, ← (E_hi i b a f g).e, ← ((E_hi i a b g f).mp (mpU i)).e]; congr 1; ext; simp; /-> x✝ : (Fin n → Y) × Y  ⊢ g (update x✝.1 i x✝.2) * a x✝.2 * (b (x✝.1 i) * f x✝.1) = f x✝.1 * b (x✝.1 i) * (a x✝.2 * g (update x✝.1 i x✝.2)) -/ ring
lemma EE : E i a b (E i c d f) = ip b c • E i a d f := by
  ext x; simp [E_a, ← mul_assoc, integral_mul_const, ip_def]; ring_nf; /-> x : Fin n → Y  ⊢ True ∨ ∫ (y : Y), d y * f (update x i y) = 0 -/ simp
variable {i j}
lemma E2_a (h : i ≠ j) (x) : E i a c (E j b d f) x = a (x i) * b (x j) * ∫ y : Y × Y, c y.1 * d y.2 * f (update (update x i y.1) j y.2) := by
  obtain ⟨C, k⟩ := f.b
  --> C : ℝ;  k : ∀ (x : Fin n → Y), ‖f x‖ ≤ C
  have := hi (((hi c.i).prod (hi d.i)).i.mul_bdd (g := fun y => f (update (update x i y.1) j y.2)) (Continuous.aestronglyMeasurable (by fun_prop)) (.of_forall fun _ => k _))
  --> this : HI (fun x_1 => c x_1.1 * d x_1.2 * f (update (update x i x_1.1) j x_1.2)) (∫ (x_1 : Y × Y), c x_1.1 * d x_1.2 * f (update (update x i x_1.1) j x_1.2))
  rw [← this.fub.e]
  --> ⊢ ((((E i) a) c) ((((E j) b) d) f)) x = a (x i) * b (x j) * ∫ (x_1 : Y) (y : Y), c (x_1, y).1 * d (x_1, y).2 * f (update (update x i (x_1, y).1) j (x_1, y).2)
  simp only [E_a, update_of_ne h.symm, ← integral_const_mul]; congr 1; ext; congr 1; ext; /-> x✝¹ x✝ : Y  ⊢ a (x i) * (c x✝¹ * (b (x j) * (d x✝ * f (update (update x i x✝¹) j x✝)))) = a (x i) * b (x j) * (c x✝¹ * d x✝ * f (update (update x i x✝¹) j x✝)) -/ ring
lemma E_comm (h : i ≠ j) : E i a c (E j b d f) = E j b d (E i a c f) := by
  ext x; rw [E2_a _ _ _ _ _ h, E2_a _ _ _ _ _ h.symm, mul_comm (a _)]; congr 1
  --> x : Fin n → Y
  --> ⊢ ∫ (y : Y × Y), c y.1 * d y.2 * f (update (update x i y.1) j y.2) = ∫ (y : Y × Y), d y.1 * c y.2 * f (update (update x j y.1) i y.2)
  refine (integral_prod_swap _).symm.trans ?_
  --> ⊢ ∫ (z : Y × Y), c z.swap.1 * d z.swap.2 * f (update (update x i z.swap.1) j z.swap.2) ∂volume.prod volume = …
  simp only [Prod.swap, update_comm h, mul_comm (c _)]; /-> ⊢ ∫ (z : Y × Y), d z.1 * c z.2 * f (update (update x j z.1) i z.2) ∂volume.prod volume = … -/ rfl
variable (i j)
def P : H (Fin n → Y) →ₗ[ℝ] H (Fin n → Y) where
  toFun f := mk (fun x => f (x ∘ Equiv.swap i j)) ⟨f.c.comp (continuous_pi fun _ => continuous_apply _), ((hi f.i).mp (mpP _)).i, f.b.imp fun _ c _ => c _⟩
  map_add' _ _ := rfl
  map_smul' _ _ := rfl
lemma P_a (x) : P i j f x = f (x ∘ Equiv.swap i j) := rfl
@[simp] lemma PP : P i j (P i j f) = f := by ext; /-> x✝ : Fin n → Y  ⊢ ((P i j) ((P i j) f)) x✝ = f x✝ -/ simp [P_a, comp_def]
lemma P_adj : ip (P i j f) g = ip f (P i j g) :=
  (((hip f (P i j g)).mp (mpP (Equiv.swap i j))).f fun x => by simp [P_a, comp_def]).e
lemma P_P (k l) : P i j (P k l f) = P (Equiv.swap i j k) (Equiv.swap i j l) (P i j f) := by
  ext x; simp only [P_a]; congr 1; ext m; /-> x : Fin n → Y;  m : Fin n  ⊢ ((x ∘ ⇑(Equiv.swap i j)) ∘ ⇑(Equiv.swap k l)) m = ((x ∘ ⇑(Equiv.swap ((Equiv.swap i j) k) ((Equiv.swap i j) l))) ∘ ⇑(Equiv.swap i j)) m -/ simp [(Equiv.swap i j).injective.swap_apply]
lemma PE (k) : P i j (E k a b f) = E (Equiv.swap i j k) a b (P i j f) := by
  ext x; /-> x : Fin n → Y  ⊢ ((P i j) ((((E k) a) b) f)) x = ((((E ((Equiv.swap i j) k)) a) b) ((P i j) f)) x -/ simp [P_a, E_a, update_comp_equiv]
lemma EPE (h : i ≠ j) : E i b a (P i j (E i c d f)) = E i b d (E j c a f) := by
  rw [E_comm _ _ _ _ _ h]; ext x
  --> x : Fin n → Y  ⊢ ((((E i) b) a) ((P i j) ((((E i) c) d) f))) x = ((((E j) c) a) ((((E i) b) d) f)) x
  have (y z : Y) : update (update x i y ∘ Equiv.swap i j) i z = update (update x j y) i z := by
    ext k; simp only [update_apply, comp, Equiv.swap_apply_def]; /-> k : Fin n  ⊢ (if k = i then z else if (if k = i then j else if k = j then i else k) = i then y else x (if k = i then j else if k = j then i else k)) = if k = i then z else if k = j then y else x k -/ grind
  simp only [E_a, P_a, this, comp_apply, Equiv.swap_apply_left, update_of_ne h, update_of_ne h.symm, ← integral_const_mul]
  --> ⊢ ∫ (a_1 : Y) (a_2 : Y), b (x i) * (a a_1 * (c (x j) * (d a_2 * f (update (update x j a_1) i a_2)))) = ∫ (a_1 : Y) (a_2 : Y), c (x j) * (a a_1 * (b (x i) * (d a_2 * f (update (update x j a_1) i a_2))))
  congr 1; ext; congr 1; ext; /-> x✝¹ x✝ : Y  ⊢ b (x i) * (a x✝¹ * (c (x j) * (d x✝ * f (update (update x j x✝¹) i x✝)))) = c (x j) * (a x✝¹ * (b (x i) * (d x✝ * f (update (update x j x✝¹) i x✝)))) -/ ring
def Cr : H Y →ₗ[ℝ] H (Fin n → Y) →ₗ[ℝ] H (Fin (n+1) → Y) := LinearMap.mk₂ ℝ
  (fun a f => mk (fun x => f (Fin.tail x) * a (x 0)) ⟨(f.c.comp (continuous_pi fun _ => continuous_apply _)).mul (by fun_prop), (((hi f.i).prod (hi a.i)).mp mpT).i,
    let ⟨_, c⟩ := f.b; let ⟨_, d⟩ := a.b; ⟨_, fun _ => norm_mul_le_of_le (c _) (d _)⟩⟩)
  (fun _ _ _ => H.ext fun _ => mul_add _ _ _) (fun _ _ _ => H.ext fun _ => mul_left_comm _ _ _) (fun _ _ _ => H.ext fun _ => add_mul _ _ _) (fun _ _ _ => H.ext fun _ => mul_assoc _ _ _)
lemma C_a (x) : Cr a f x = f (Fin.tail x) * a (x 0) := rfl
lemma CC : ip (Cr a f) (Cr b g) = ip a b * ip f g :=
  ((((hip f g).prod (hip a b)).mp mpT).cg (fun x => by simp [C_a]; ring) (mul_comm _ _)).e
lemma CPC : ip (Cr a f) (P 0 i.succ (Cr b g)) = ip f (E i b a g) := by
  rw [← (E_hi i b a f g).e, ← ((hip _ _).mp mpC).e]; congr 1; ext; simp [C_a, P_a, cons_sw]; /-> x✝ : (Fin n → Y) × Y  ⊢ f x✝.1 * a x✝.2 * (g (update x✝.1 i x✝.2) * b (x✝.1 i)) = f x✝.1 * b (x✝.1 i) * (a x✝.2 * g (update x✝.1 i x✝.2)) -/ ring
lemma PC : P i.succ j.succ (Cr a f) = Cr a (P i j f) := by
  ext x; simp only [P_a, C_a]; congr 2
  --> x : Fin (n + 1) → Y  ⊢ Fin.tail (x ∘ ⇑(Equiv.swap i.succ j.succ)) = Fin.tail x ∘ ⇑(Equiv.swap i j)
  · ext k; /-> k : Fin n  ⊢ Fin.tail (x ∘ ⇑(Equiv.swap i.succ j.succ)) k = (Fin.tail x ∘ ⇑(Equiv.swap i j)) k -/ simp [Fin.tail, (Fin.succ_injective n).swap_apply]
  all_goals simp [Equiv.swap_apply_def, (Fin.succ_ne_zero _).symm]
lemma EC : E i.succ b c (Cr a f) = Cr a (E i b c f) := by
  ext x; /-> x : Fin (n + 1) → Y  ⊢ ((((E i.succ) b) c) ((Cr a) f)) x = ((Cr a) ((((E i) b) c) f)) x -/ simp [E_a, C_a, (Fin.succ_ne_zero _).symm, ← mul_assoc, integral_mul_const, Fin.tail]
def An (S : Finset (Fin n)) (f : H (Fin n → Y)) := ∀ i ∈ S, ∀ j ∈ S, i ≠ j → P i j f = -f
def As (j : Fin n) (S : Finset (Fin n)) (f : H (Fin n → Y)) := f - ∑ i ∈ S, P j i f
variable {f g i j} {S : Finset (Fin n)}
lemma sw_ne {k} (h : k ≠ i) (l : k ≠ j) : Equiv.swap i j k = k := Equiv.swap_apply_of_ne_of_ne h l
lemma An.E (h : An S f) (k : j ∉ S) : An S (E j a b f) := fun x hx y hy l => by
  --> ⊢ (P x y) ((((Z.E j) a) b) f) = -(((Z.E j) a) b) f
  rw [PE, h x hx y hy l, sw_ne (by grind) (by grind), map_neg]
lemma An.C (h : An S f) : An (S.image Fin.succ) (Cr a f) := by
  simp only [An, forall_mem_image]; intro x hx y hy l
  --> x : Fin n;  hx : x ∈ S;  y : Fin n;  hy : y ∈ S;  l : x.succ ≠ y.succ
  --> ⊢ (P x.succ y.succ) ((Cr a) f) = -(Cr a) f
  rw [PC, h x hx y hy (by grind), map_neg]
lemma An.sum {ι} (s : Finset ι) {f : ι → H (Fin n → Y)} (h : ∀ a, An S (f a)) : An S (∑ a ∈ s, f a) :=
  fun x hx y hy l => by simp [fun a => h a x hx y hy l]
lemma An.smul (c : ℝ) (h : An S f) : An S (c • f) := fun x hx y hy l => by simp [h x hx y hy l]
lemma An.ip (h : An S g) (k : j ∉ S) : ip (As j S f) (As j S g) = (S.card + 1) * ip f (As j S g) := by
  have : ∀ i ∈ S, P j i (As j S g) = -As j S g := fun i hi => by
    --> i : Fin n;  hi : i ∈ S  ⊢ (P j i) (As j S g) = -As j S g
    have : ∀ l ∈ S.erase i, P j i (P j l g) = -P j l g := fun l hl => by
      --> l : Fin n;  hl : l ∈ S.erase i  ⊢ (P j i) ((P j l) g) = -(P j l) g
      have := P_P j l g i l
      --> this : (P j l) ((P i l) g) = (P ((Equiv.swap j l) i) ((Equiv.swap j l) l)) ((P j l) g)
      rw [sw_ne (by grind) (by grind), Equiv.swap_apply_right, h i hi l (by grind) (by grind), map_neg] at this
      --> this : -(P j l) g = (P i j) ((P j l) g)
      rw [this]; ext; /-> x✝ : Fin n → Y  ⊢ ((P j i) ((P j l) g)) x✝ = ((P i j) ((P j l) g)) x✝ -/ simp [P_a, Equiv.swap_comm i j]
    rw [As, ← add_sum_erase _ _ hi, map_sub, map_add, map_sum, sum_congr rfl this, PP, sum_neg_distrib]; /-> ⊢ (P j i) g - (g + -∑ x ∈ S.erase i, (P j x) g) = -(g - ((P j i) g + ∑ x ∈ S.erase i, (P j x) g)) -/ abel
  generalize As j S g = w at *
  --> w : H (Fin n → Y);  this : ∀ i ∈ S, (P j i) w = -w  ⊢ (Z.ip (As j S f)) w = (↑(#S) + 1) * (Z.ip f) w
  simp +contextual [As, P_adj, this]; /-> ⊢ (Z.ip f) w + ↑(#S) * (Z.ip f) w = (↑(#S) + 1) * (Z.ip f) w -/ ring
lemma An.pos (h : An S f) (k : j ∉ S) : 0 ≤ Z.ip f (As j S f) :=
  nonneg_of_mul_nonneg_right (h.ip k ▸ ip0 _) (by positivity)
lemma CAC : ip (Cr a f) (As 0 (S.image Fin.succ) (Cr b g)) = ip a b * ip f g - ∑ i ∈ S, ip f (E i b a g) := by
  simp [As, CC, CPC]
lemma An.pauli (h : An S f) : ∑ i ∈ S, Z.ip f (Z.E i a a f) ≤ Z.ip a a * Z.ip f f := by
  have := (h.C a).pos (j := 0) (by simp); rw [CAC] at this; /-> this : 0 ≤ (Z.ip a) a * (Z.ip f) f - ∑ i ∈ S, (Z.ip f) ((((Z.E i) a) a) f) -/ linarith
lemma pauliCP (s : Finset ℕ) (p : ℕ → H Y) (u : ℕ → H (Fin n → Y)) (h : ∀ a, An S (u a)) :
    0 ≤ ∑ b ∈ s, ∑ a ∈ s, (ip (p a) (p b) * ip (u a) (u b) - ∑ i ∈ S, ip (u a) (E i (p b) (p a) (u b))) := by
  have := (An.sum s fun a => (h a).C (p a)).pos (j := 0) (by simp)
  --> this : 0 ≤ (ip (∑ a ∈ s, (Cr (p a)) (u a))) (As 0 (image Fin.succ S) (∑ a ∈ s, (Cr (p a)) (u a)))
  have e T (v : ℕ → H (Fin (n+1) → Y)) : As 0 T (∑ a ∈ s, v a) = ∑ a ∈ s, As 0 T (v a) := by simp [As]; /-> ⊢ ∑ x ∈ T, ∑ x_1 ∈ s, (P 0 x) (v x_1) = ∑ x ∈ s, ∑ i ∈ T, (P 0 i) (v x) -/ exact sum_comm
  simpa only [e, map_sum, LinearMap.sum_apply, CAC] using this
lemma Qcond {T} (hS : An S f) (hT : An T f) (D : ∀ i ∈ S, i ∉ T) (s : Finset ℕ) (p q : ℕ → H Y) :
    0 ≤ ∑ b ∈ s, ∑ a ∈ s, (ip (p a) (p b) * (ip (q a) (q b) * ip f f - ∑ j ∈ T, ip f (E j (q b) (q a) f)) -
      ∑ i ∈ S, (ip (q a) (q b) * ip f (E i (p b) (p a) f) - ∑ j ∈ T, ip f (E j (q b) (q a) (E i (p b) (p a) f)))) := by
  have := pauliCP (S := S.image Fin.succ) s p (fun a => As 0 (T.image Fin.succ) (Cr (q a) f)) fun a x hx y hy l => by
    --> a : ℕ;  x : Fin (n + 1);  hx : x ∈ image Fin.succ S;  y : Fin (n + 1);  hy : y ∈ image Fin.succ S
    --> l : x ≠ y
    --> ⊢ (P x y) (As 0 (image Fin.succ T) ((Cr (q a)) f)) = -As 0 (image Fin.succ T) ((Cr (q a)) f)
    have h := hS.C (q a) x hx y hy l
    --> h : (P x y) ((Cr (q a)) f) = -(Cr (q a)) f
    have : ∀ k ∈ T.image Fin.succ, P x y (P 0 k (Cr (q a) f)) = -P 0 k (Cr (q a) f) := fun k hk => by
      --> k : Fin (n + 1);  hk : k ∈ image Fin.succ T
      --> ⊢ (P x y) ((P 0 k) ((Cr (q a)) f)) = -(P 0 k) ((Cr (q a)) f)
      rw [P_P, h, sw_ne (by grind), sw_ne (by grind) (by grind), map_neg]; /-> ⊢ 0 ≠ y -/ grind
    rw [As, map_sub, map_sum, sum_congr rfl this, h, sum_neg_distrib]; /-> ⊢ -(Cr (q a)) f - -∑ x ∈ image Fin.succ T, (P 0 x) ((Cr (q a)) f) = -((Cr (q a)) f - ∑ i ∈ image Fin.succ T, (P 0 i) ((Cr (q a)) f)) -/ abel
  --> this : 0 ≤ ∑ b ∈ s, ∑ a ∈ s, ((ip (p a)) (p b) * (ip (As 0 (image Fin.succ T) ((Cr (q a)) f))) (As 0 (image Fin.succ T) ((Cr (q b)) f)) - ∑ i ∈ image Fin.succ S, (ip (As 0 (image Fin.succ T) ((Cr (q a)) f))) ((((E i) (p b)) (p a)) (As 0 (image Fin.succ T) ((Cr (q b)) f))))
  have e (a b c) : ∀ i ∈ S, E i.succ a b (As 0 (T.image Fin.succ) (Cr c f)) = As 0 (T.image Fin.succ) (Cr c (E i a b f)) := fun i hi => by
    --> a b c : H Y;  i : Fin n;  hi : i ∈ S
    --> ⊢ (((E i.succ) a) b) (As 0 (image Fin.succ T) ((Cr c) f)) = As 0 (image Fin.succ T) ((Cr c) ((((E i) a) b) f))
    simp only [As, map_sub, map_sum, ← EC]; congr 1; refine sum_congr rfl fun k hk => ?_
    --> k : Fin (n + 1);  hk : k ∈ image Fin.succ T
    --> ⊢ (((E i.succ) a) b) ((P 0 k) ((Cr c) f)) = (P 0 k) ((((E i.succ) a) b) ((Cr c) f))
    rw [PE, sw_ne (by simp) (by grind)]
  refine nonneg_of_mul_nonneg_right (a := ((T.image Fin.succ).card + 1 : ℝ)) (this.trans_eq ?_) (by positivity)
  --> ⊢ ∑ b ∈ s, ∑ a ∈ s, ((ip (p a)) (p b) * (ip (As 0 (image Fin.succ T) ((Cr (q a)) f))) (As 0 (image Fin.succ T) ((Cr (q b)) f)) - ∑ i ∈ image Fin.succ S, (ip (As 0 (image Fin.succ T) ((Cr (q a)) f))) ((((E i) (p b)) (p a)) (As 0 (image Fin.succ T) ((Cr (q b)) f)))) = (↑(#(image Fin.succ T)) + 1) * …
  rw [mul_sum]; refine sum_congr rfl fun b _ => ?_
  --> b : ℕ;  x✝ : b ∈ s  ⊢ … = (↑(#(image Fin.succ T)) + 1) * …
  rw [mul_sum]; refine sum_congr rfl fun a _ => ?_
  --> a : ℕ;  x✝ : a ∈ s  ⊢ … - … = (↑(#(image Fin.succ T)) + 1) * …
  rw [sum_image (by simp), sum_congr rfl fun i hi => by rw [e _ _ _ i hi, ((hT.E _ _ (D i hi)).C _).ip (by simp), CAC],
    (hT.C _).ip (by simp), CAC, ← mul_sum]; ring
end
abbrev H1 := H Space
abbrev H6 := H (Fin 6 → Space)
macro "rsum" : tactic => `(tactic| refine Finset.sum_congr rfl fun _ _ => ?_)
macro "dsum" : tactic => `(tactic| ((try simp only [Finset.mul_sum, Finset.sum_mul, Finset.sum_div, ← Finset.sum_add_distrib, ← Finset.sum_sub_distrib]) <;> (repeat rsum) <;> try ring1))
def ON (M : ℕ) (p : ℕ → H1) := ∀ a ∈ range M, ∀ b ∈ range M, ip (p a) (p b) = if a = b then 1 else 0
def lc {V} [AddCommMonoid V] [Module ℝ V] (M : ℕ) (c : ℕ → ℝ) (p : ℕ → V) : V := ∑ a ∈ range M, c a • p a
def S2 (M : ℕ) (f : ℕ → ℕ → ℝ) := ∑ a ∈ range M, ∑ b ∈ range M, f a b
def SP (f : Fin 6 → Fin 6 → ℝ) := ∑ i, ∑ j ∈ univ.erase i, f i j
def dl (a b : ℕ) : ℝ := if a = b then 1 else 0
lemma SP_eq (f) : SP f = ∑ i, ∑ j, f i j - ∑ i, f i i := by simp [SP]
lemma SP_cg {f g} (h : ∀ i j, i ≠ j → f i j = g i j) : SP f = SP g := by
  unfold SP; rsum; rsum; /-> x✝³ : Fin 6;  x✝² : x✝³ ∈ univ;  x✝¹ : Fin 6;  x✝ : x✝¹ ∈ univ.erase x✝³  ⊢ f x✝³ x✝¹ = g x✝³ x✝¹ -/ exact h _ _ (by grind)
lemma SP_le {f g} (h : ∀ i j, i ≠ j → f i j ≤ g i j) : SP f ≤ SP g :=
  sum_le_sum fun i _ => sum_le_sum fun j _ => h _ _ (by grind)
lemma SP_0 {g} (h : ∀ i j, i ≠ j → 0 ≤ g i j) : 0 ≤ SP g := by simpa [SP] using SP_le h
lemma SP_sum (s : Finset ℕ) (f : ℕ → Fin 6 → Fin 6 → ℝ) : SP (fun i j => ∑ a ∈ s, f a i j) = ∑ a ∈ s, SP (f a) := by
  simp only [SP, sum_comm (t := s)]
lemma SP_mul (c : ℝ) (f : Fin 6 → Fin 6 → ℝ) : SP (fun i j => c * f i j) = c * SP f := by simp only [SP, mul_sum]
lemma SP_add (f g : Fin 6 → Fin 6 → ℝ) : SP (fun i j => f i j + g i j) = SP f + SP g := by simp only [SP, sum_add_distrib]
lemma SP_sub (f g : Fin 6 → Fin 6 → ℝ) : SP (fun i j => f i j - g i j) = SP f - SP g := by simp only [SP, sum_sub_distrib]
lemma SP_sw (f : Fin 6 → Fin 6 → ℝ) : SP (fun i j => f j i) = SP f := by rw [SP_eq, SP_eq, sum_comm]
lemma SP_l (f : Fin 6 → ℝ) : SP (fun i _ => f i) = 5 * ∑ i, f i := by simp [SP, mul_sum]
lemma SP_r (f : Fin 6 → ℝ) : SP (fun _ i => f i) = 5 * ∑ i, f i := by rw [← SP_sw, SP_l]
def sm (i j : Fin 6) : Prop := i.val < 3 ↔ j.val < 3
instance (i j) : Decidable (sm i j) := by unfold sm; infer_instance
lemma sm_i (i j) : sm i j ↔ i.val / 3 = j.val / 3 := by revert i j; /-> ⊢ ∀ (i j : Fin 6), sm i j ↔ ↑i / 3 = ↑j / 3 -/ decide
def op (i : Fin 6) : Finset (Fin 6) := {j | ¬ sm i j}
structure St (f : H6) : Prop where
  n : ip f f = 1
  a : ∀ i j, i ≠ j → sm i j → P i j f = -f
def g1 (f : H6) (a b : H1) := ∑ i, ip f (E i a b f)
def g2 (f : H6) (a b c d : H1) := SP fun i j => ip f (E i a c (E j b d f))
section
variable {f : H6} {M : ℕ} {p : ℕ → H1} (c : ℕ → ℝ) (a b d : H1)
lemma St.op (h : St f) (i) : An (op i) f := fun x hx y hy l => h.a x y l ((by decide : ∀ i, ∀ x ∈ Z.op i, ∀ y ∈ Z.op i, sm x y) i x hx y hy)
lemma nop (i) : i ∉ op i := by revert i; /-> ⊢ ∀ (i : Fin 6), i ∉ op i -/ decide
lemma g1a : g1 f (lc M c p) a = ∑ k ∈ range M, c k * g1 f (p k) a := by simp [g1, lc, mul_sum]; /-> ⊢ ∑ x, ∑ x_1 ∈ range M, c x_1 * (ip f) ((((E x) (p x_1)) a) f) = ∑ k ∈ range M, ∑ i, c k * (ip f) ((((E i) (p k)) a) f) -/ exact sum_comm
lemma g1b : g1 f a (lc M c p) = ∑ k ∈ range M, c k * g1 f a (p k) := by simp [g1, lc, mul_sum]; /-> ⊢ ∑ x, ∑ x_1 ∈ range M, c x_1 * (ip f) ((((E x) a) (p x_1)) f) = ∑ k ∈ range M, ∑ i, c k * (ip f) ((((E i) a) (p k)) f) -/ exact sum_comm
lemma g2a : g2 f (lc M c p) a b d = ∑ k ∈ range M, c k * g2 f (p k) a b d := by simp [g2, lc, SP_sum, SP_mul]
lemma g2b : g2 f a (lc M c p) b d = ∑ k ∈ range M, c k * g2 f a (p k) b d := by simp [g2, lc, SP_sum, SP_mul]
lemma g2c : g2 f a b (lc M c p) d = ∑ k ∈ range M, c k * g2 f a b (p k) d := by simp [g2, lc, SP_sum, SP_mul]
lemma g2d : g2 f a b d (lc M c p) = ∑ k ∈ range M, c k * g2 f a b d (p k) := by simp [g2, lc, SP_sum, SP_mul]
lemma ipl (u : ℕ → H1) : ip (lc M c u) a = ∑ k ∈ range M, c k * ip (u k) a := ip_sl ..
lemma ipr (u : ℕ → H1) : ip a (lc M c u) = ∑ k ∈ range M, c k * ip a (u k) := ip_sr ..
lemma ON.ip (o : ON M p) (d) : ip (lc M c p) (lc M d p) = ∑ k ∈ range M, c k * d k := by
  rw [ipl]; refine sum_congr rfl fun k hk => ?_
  --> k : ℕ;  hk : k ∈ range M  ⊢ c k * (Z.ip (p k)) (lc M d p) = c k * d k
  rw [ipr, sum_congr rfl fun b hb => by rw [o k hk b hb]]; /-> ⊢ (c k * ∑ b ∈ range M, d b * if k = b then 1 else 0) = c k * d k -/ simp [hk]
def Bo (M : ℕ) (p q : ℕ → H1) (i : Fin 6) : H6 →ₗ[ℝ] H6 := ∑ a ∈ range M, E i (p a) (q a)
variable (q : ℕ → H1)
lemma Bo_ii (o : ON M p) (i) : ip (Bo M p q i f) (Bo M p q i f) = ∑ a ∈ range M, ip f (E i (q a) (q a) f) := by
  simp only [Bo, LinearMap.sum_apply, map_sum, E_adj, EE]; refine sum_congr rfl fun a ha => ?_
  --> a : ℕ;  ha : a ∈ range M
  --> ⊢ ∑ x ∈ range M, (ip f) ((ip (p x)) (p a) • (((E i) (q x)) (q a)) f) = (ip f) ((((E i) (q a)) (q a)) f)
  rw [sum_congr rfl fun b hb => by rw [o b hb a ha]]; simp only [map_smul]; /-> ⊢ ∑ x ∈ range M, (if x = a then 1 else 0) • (ip f) ((((E i) (q x)) (q a)) f) = (ip f) ((((E i) (q a)) (q a)) f) -/ simp [ha]
lemma Bo1 (o : ON M p) : ∑ a ∈ range M, g1 f (q a) (q a) = ∑ i, ip (Bo M p q i f) (Bo M p q i f) := by
  simp only [Bo_ii q o, g1]; /-> ⊢ ∑ a ∈ range M, ∑ i, (ip f) ((((E i) (q a)) (q a)) f) = ∑ x, ∑ a ∈ range M, (ip f) ((((E x) (q a)) (q a)) f) -/ exact sum_comm
lemma Bo2 : S2 M (fun c a => g2 f (q a) (p c) (p a) (q c)) = SP fun i j => ip (Bo M p q i f) (Bo M p q j f) := by
  simp [Bo, E_adj, SP_sum, S2, g2]
lemma Bo3 : S2 M (fun c a => g2 f (q a) (p c) (q c) (p a)) = SP fun i j => ip (Bo M p q i f) (P i j (Bo M p q i f)) := by
  simp only [S2, g2, ← SP_sum]; /-> ⊢ (SP fun i j => ∑ a ∈ range M, ∑ a_1 ∈ range M, (ip f) ((((E i) (q a_1)) (q a)) ((((E j) (p a)) (p a_1)) f))) = … -/ exact SP_cg fun i j h => by simp [Bo, E_adj, EPE _ _ _ _ _ _ _ h]
lemma G0 (h : St f) (o : ON M p) (t : ℝ) : 0 ≤ t * t + (∑ a ∈ range M, g1 f (q a) (q a) + 2 * t * ∑ a ∈ range M, g1 f (p a) (q a)) + S2 M fun c a => g2 f (q a) (p c) (p a) (q c) := by
  have e : ∑ a ∈ range M, g1 f (p a) (q a) = ∑ i, ip f (Bo M p q i f) := by simp [Bo, g1]; /-> ⊢ ∑ a ∈ range M, ∑ i, (ip f) ((((E i) (p a)) (q a)) f) = ∑ x, ∑ x_1 ∈ range M, (ip f) ((((E x) (p x_1)) (q x_1)) f) -/ exact sum_comm
  have := ip0 (t • f + ∑ i, Bo M p q i f)
  --> this : 0 ≤ (ip (t • f + ∑ i, (Bo M p q i) f)) (t • f + ∑ i, (Bo M p q i) f)
  rw [Bo1 q o, Bo2, e, SP_eq]
  --> ⊢ 0 ≤ t * t + (∑ i, (ip ((Bo M p q i) f)) ((Bo M p q i) f) + 2 * t * ∑ i, (ip f) ((Bo M p q i) f)) + (∑ i, ∑ j, (ip ((Bo M p q i) f)) ((Bo M p q j) f) - ∑ i, (ip ((Bo M p q i) f)) ((Bo M p q i) f))
  simp [Fin.sum_univ_six, ipc _ f, h.n] at this ⊢; linarith
lemma An.Bo {S i} (h : An S f) (k : i ∉ S) : An S (Bo M p q i f) := by
  rw [Z.Bo, LinearMap.sum_apply]; /-> ⊢ An S (∑ d ∈ range M, (((Z.E i) (p d)) (q d)) f) -/ exact An.sum _ fun a => h.E _ _ k
lemma G1 (h : St f) (o : ON M p) : 0 ≤ 3 * ∑ a ∈ range M, g1 f (q a) (q a) - (S2 M fun c a => g2 f (q a) (p c) (p a) (q c)) - 2 * S2 M fun c a => g2 f (q a) (p c) (q c) (p a) := by
  rw [Bo1 q o, Bo2, Bo3]
  --> ⊢ 0 ≤ (3 * ∑ i, (ip ((Bo M p q i) f)) ((Bo M p q i) f) - SP fun i j => (ip ((Bo M p q i) f)) ((Bo M p q j) f)) - 2 * SP fun i j => (ip ((Bo M p q i) f)) ((P i j) ((Bo M p q i) f))
  have k := sum_nonneg (s := univ) fun i _ => ((h.op i).Bo (M := M) (p := p) q (nop i)).pos (nop i)
  --> k : 0 ≤ ∑ i, (ip ((Bo M p q i) f)) (As i (op i) ((Bo M p q i) f))
  have e i j (a : i ≠ j) (b : sm i j) : P i j (Bo M p q i f) = -Bo M p q j f := by simp [Bo, PE, h.a i j a b]
  have := ip0 (∑ i : Fin 6, (if i.val < 3 then 1 else -1 : ℝ) • Bo M p q i f)
  --> this : 0 ≤ (ip (∑ i, (if ↑i < 3 then 1 else -1) • (Bo M p q i) f)) (∑ i, (if ↑i < 3 then 1 else -1) • (Bo M p q i) f)
  simp only [As, op, sum_filter] at k
  --> k : 0 ≤ ∑ x, (ip ((Bo M p q x) f)) ((Bo M p q x) f - ∑ a, if ¬sm x a then (P x a) ((Bo M p q x) f) else 0)
  simp [SP_eq, Fin.sum_univ_six, e, sm_i] at k this ⊢; linarith
lemma QC (h : St f) (o : ON M p) (z : ℕ → ℕ → ℝ) (hz : ∀ a b, z a b = z b a) (hq : q = fun a => lc M (z a) p) :
    0 ≤ 2 * ∑ a ∈ range M, ip (q a) (q a) - 2 * ∑ a ∈ range M, g1 f (q a) (q a) + S2 M fun b a => g2 f (q b) (p b) (q a) (p a) := by
  have sy (L : H1 →ₗ[ℝ] H1 →ₗ[ℝ] ℝ) : ∑ a ∈ range M, L (q a) (p a) = ∑ a ∈ range M, L (p a) (q a) := by
    simp [hq, lc]; rw [sum_comm]; rsum; rsum; /-> x✝² : x✝³ ∈ range M;  x✝ : x✝¹ ∈ range M  ⊢ z x✝¹ x✝³ * (L (p x✝³)) (p x✝¹) = z x✝³ x✝¹ * (L (p x✝³)) (p x✝¹) -/ rw [hz]
  obtain ⟨X, hX⟩ : ∃ X : Fin 6 → Fin 6 → ℝ, ∀ j i, ∑ b ∈ range M, ∑ a ∈ range M, ip f (E j (q b) (q a) (E i (p b) (p a) f)) = X j i := ⟨_, fun _ _ => rfl⟩
  obtain ⟨N, hN⟩ : ∃ N : Fin 6 → ℝ, ∀ j, ∑ a ∈ range M, ip f (E j (q a) (q a) f) = N j := ⟨_, fun _ => rfl⟩
  have e1 i j (a : i ≠ j) (b : sm i j) : X i j = 0 := by
    have k (u v w x) : ip f (E i u v (E j w x f)) = -ip f (E i u x (E j w v f)) := by
      rw [← EPE _ _ _ _ _ _ _ a, PE, h.a i j a b]; /-> ⊢ (ip f) ((((E i) u) x) ((((E ((Equiv.swap i j) i)) w) v) (-f))) = -(ip f) ((((E i) u) x) ((((E j) w) v) f)) -/ simp
    rw [← hX]; refine sum_eq_zero fun c _ => ?_
    --> c : ℕ;  x✝ : c ∈ range M
    --> ⊢ ∑ a ∈ range M, (ip f) ((((E i) (q c)) (q a)) ((((E j) (p c)) (p a)) f)) = 0
    have := sy (LinearMap.mk₂ ℝ (fun v x => ip f (E i (q c) v (E j (p c) x f))) (by simp) (by simp) (by simp) (by simp))
    --> this : ∑ a ∈ range M, ((LinearMap.mk₂ ℝ (fun v x => (ip f) ((((E i) (q c)) v) ((((E j) (p c)) x) f))) ⋯ ⋯ ⋯ ⋯) (q a)) (p a) = ∑ a ∈ range M, ((LinearMap.mk₂ ℝ (fun v x => (ip f) ((((E i) (q c)) v) ((((E j) (p c)) x) f))) ⋯ ⋯ ⋯ ⋯) (p a)) (q a)
    simp only [LinearMap.mk₂_apply, k _ (p _) _ (q _), sum_neg_distrib] at this; /-> this : ∑ a ∈ range M, (ip f) ((((E i) (q c)) (q a)) ((((E j) (p c)) (p a)) f)) = -∑ a ∈ range M, (ip f) ((((E i) (q c)) (q a)) ((((E j) (p c)) (p a)) f)) -/ linarith
  have e2 i : ∑ b ∈ range M, ∑ a ∈ range M, ip (q a) (q b) * ip f (E i (p b) (p a) f) = N i := by
    rw [← hN]; simp only [hq, o.ip]; simp [lc, mul_sum, sum_mul]
    --> ⊢ ∑ x ∈ range M, ∑ x_1 ∈ range M, ∑ i_1 ∈ range M, z x_1 i_1 * z x i_1 * (ip f) ((((E i) (p x)) (p x_1)) f) = ∑ x ∈ range M, ∑ x_1 ∈ range M, ∑ i_1 ∈ range M, z x x_1 * (z x i_1 * (ip f) ((((E i) (p i_1)) (p x_1)) f))
    rw [sum_comm_cycle]; refine sum_congr rfl fun c _ => ?_; rw [sum_comm]; rsum; rsum; simp only [hz c]; /-> c : ℕ;  x✝⁴ : c ∈ range M;  x✝² : x✝³ ∈ range M;  x✝ : x✝¹ ∈ range M  ⊢ z x✝³ c * z x✝¹ c * (ip f) ((((E i) (p x✝¹)) (p x✝³)) f) = z x✝³ c * (z x✝¹ c * (ip f) ((((E i) (p x✝¹)) (p x✝³)) f)) -/ ring
  have e3 (F : ℕ → ℕ → ℝ) : ∑ b ∈ range M, ∑ a ∈ range M, ip (p a) (p b) * F a b = ∑ a ∈ range M, F a a :=
    sum_congr rfl fun b hb => by rw [sum_congr rfl fun a ha => by rw [o a ha b hb]]; /-> F : ℕ → ℕ → ℝ;  b : ℕ;  hb : b ∈ range M  ⊢ ∑ a ∈ range M, (if a = b then 1 else 0) * F a b = F b b -/ simp [hb]
  have k1 := Qcond (h.op 0) (h.op 3) (by decide) (range M) p q
  --> k1 : 0 ≤ ∑ b ∈ range M, ∑ a ∈ range M, ((ip (p a)) (p b) * ((ip (q a)) (q b) * (ip f) f - ∑ j ∈ op 3, (ip f) ((((E j) (q b)) (q a)) f)) - ∑ i ∈ op 0, ((ip (q a)) (q b) * (ip f) ((((E i) (p b)) (p a)) f) - ∑ j ∈ op 3, (ip f) ((((E j) (q b)) (q a)) ((((E i) (p b)) (p a)) f))))
  have k2 := Qcond (h.op 3) (h.op 0) (by decide) (range M) p q
  --> k2 : 0 ≤ ∑ b ∈ range M, ∑ a ∈ range M, ((ip (p a)) (p b) * ((ip (q a)) (q b) * (ip f) f - ∑ j ∈ op 0, (ip f) ((((E j) (q b)) (q a)) f)) - ∑ i ∈ op 3, ((ip (q a)) (q b) * (ip f) ((((E i) (p b)) (p a)) f) - ∑ j ∈ op 0, (ip f) ((((E j) (q b)) (q a)) ((((E i) (p b)) (p a)) f))))
  simp only [sum_sub_distrib, e3, sum_comm (s := range M) (t := op _), e2, hX, hN, h.n, mul_one] at k1 k2
  --> k1 : 0 ≤ ∑ x ∈ range M, (ip (q x)) (q x) - ∑ x ∈ op 3, N x - (∑ x ∈ op 0, N x - ∑ x ∈ op 0, ∑ x_1 ∈ op 3, X x_1 x)
  --> k2 : 0 ≤ ∑ x ∈ range M, (ip (q x)) (q x) - ∑ x ∈ op 0, N x - (∑ x ∈ op 3, N x - ∑ x ∈ op 3, ∑ x_1 ∈ op 0, X x_1 x)
  simp only [S2, g2, ← SP_sum, hX, g1, sum_comm (t := univ), hN]
  --> ⊢ 0 ≤ 2 * ∑ a ∈ range M, (ip (q a)) (q a) - 2 * ∑ x, N x + SP fun i j => X i j
  simp only [op, sum_filter] at k1 k2
  --> k1 : 0 ≤ (∑ x ∈ range M, (ip (q x)) (q x) - ∑ a, if ¬sm 3 a then N a else 0) - ((∑ a, if ¬sm 0 a then N a else 0) - ∑ a, if ¬sm 0 a then ∑ a_1, if ¬sm 3 a_1 then X a_1 a else 0 else 0)
  --> k2 : 0 ≤ (∑ x ∈ range M, (ip (q x)) (q x) - ∑ a, if ¬sm 0 a then N a else 0) - ((∑ a, if ¬sm 3 a then N a else 0) - ∑ a, if ¬sm 3 a then ∑ a_1, if ¬sm 0 a_1 then X a_1 a else 0 else 0)
  simp [SP_eq, Fin.sum_univ_six, e1, sm_i] at k1 k2 ⊢; linarith
def Qo (M : ℕ) (p : ℕ → H1) (i : Fin 6) (f : H6) := f - Bo M p p i f
lemma QQ (o : ON M p) (i) (f g : H6) : ip (Qo M p i f) (Qo M p i g) = ip f (Qo M p i g) := by
  have : ∀ a ∈ range M, E i (p a) (p a) (Qo M p i g) = 0 := fun a ha => by
    --> a : ℕ;  ha : a ∈ range M  ⊢ (((E i) (p a)) (p a)) (Qo M p i g) = 0
    simp only [Qo, Bo, map_sub, LinearMap.sum_apply, map_sum, EE]
    --> ⊢ (((E i) (p a)) (p a)) g - ∑ x ∈ range M, (ip (p a)) (p x) • (((E i) (p a)) (p x)) g = 0
    rw [sum_congr rfl fun b hb => by rw [o a ha b hb]]; /-> ⊢ (((E i) (p a)) (p a)) g - ∑ b ∈ range M, (if a = b then 1 else 0) • (((E i) (p a)) (p b)) g = 0 -/ simp [ha]
  generalize Qo M p i g = w at *
  --> w : H6;  this : ∀ a ∈ range M, (((E i) (p a)) (p a)) w = 0  ⊢ (ip (Qo M p i f)) w = (ip f) w
  simp [Qo, Bo, E_adj]; /-> ⊢ ∑ x ∈ range M, (ip f) ((((E i) (p x)) (p x)) w) = 0 -/ exact sum_eq_zero fun a ha => by simp [this a ha]
lemma QEQ (o : ON M p) {i j} (h : i ≠ j) : ip (Qo M p j f) (E i a a (Qo M p j f)) = ip f (E i a a f) - ∑ b ∈ range M, ip f (E i a a (E j (p b) (p b) f)) := by
  have : E i a a (Qo M p j f) = Qo M p j (E i a a f) := by simp [Qo, Bo, E_comm _ _ _ _ _ h]
  rw [this, QQ o, ← this]; /-> ⊢ (ip f) ((((E i) a) a) (Qo M p j f)) = … -/ simp [Qo, Bo]
lemma Deq (o : ON M p) : 5 * g1 f a a - ∑ b ∈ range M, g2 f a (p b) a (p b) = SP fun i j => ip (Qo M p j f) (E i a a (Qo M p j f)) := by
  rw [SP_cg fun i j h => QEQ a o h, SP_sub, SP_l, SP_sum]; /-> ⊢ … = 5 * ∑ i, (ip f) ((((E i) a) a) f) - ∑ a_1 ∈ range M, SP fun i j => (ip f) ((((E i) a) a) ((((E j) (p a_1)) (p a_1)) f)) -/ rfl
lemma Neq (h : St f) (o : ON M p) : ∑ j, ip (Qo M p j f) (Qo M p j f) = 6 - ∑ b ∈ range M, g1 f (p b) (p b) := by
  simp only [QQ o]; simp [Qo, Bo, h.n, g1]; /-> ⊢ ∑ x, ∑ x_1 ∈ range M, (ip f) ((((E x) (p x_1)) (p x_1)) f) = ∑ b ∈ range M, ∑ i, (ip f) ((((E i) (p b)) (p b)) f) -/ exact sum_comm
lemma Eee {e : H1} (he : ip e e = 1) (i) (f g : H6) : ip (E i e a f) (E i e b g) = ip f (E i a b g) := by simp [E_adj, EE, he]
lemma D0 (o : ON M p) {e : H1} (he : ip e e = 1) : 0 ≤ 5 * g1 f a a - ∑ b ∈ range M, g2 f a (p b) a (p b) := by
  rw [Deq a o]; /-> ⊢ 0 ≤ SP fun i j => (ip (Qo M p j f)) ((((E i) a) a) (Qo M p j f)) -/ exact SP_0 fun i j _ => by rw [← Eee _ _ he]; /-> i j : Fin 6;  x✝ : i ≠ j  ⊢ 0 ≤ (ip ((((E i) e) a) (Qo M p j f))) ((((E i) e) a) (Qo M p j f)) -/ exact ip0 _
lemma D1 (h : St f) (o : ON M p) : 5 * g1 f a a - ∑ b ∈ range M, g2 f a (p b) a (p b) ≤ 2 * ip a a * (6 - ∑ b ∈ range M, g1 f (p b) (p b)) := by
  rw [Deq a o, ← Neq h o, ← SP_sw, mul_sum]; refine sum_le_sum fun j _ => ?_
  --> j : Fin 6;  x✝ : j ∈ univ
  --> ⊢ ∑ j_1 ∈ univ.erase j, (fun i j => (ip (Qo M p i f)) ((((E j) a) a) (Qo M p i f))) j j_1 ≤ 2 * (ip a) a * (ip (Qo M p j f)) (Qo M p j f)
  have k l : An ((op l).erase j) (Qo M p j f) := by
    have A : An ((op l).erase j) f := fun x hx y hy => h.op l x (mem_of_mem_erase hx) y (mem_of_mem_erase hy)
    intro x hx y hy n; rw [Qo, map_sub, A x hx y hy n, A.Bo p (by simp) x hx y hy n]; /-> x : Fin 6;  hx : x ∈ (op l).erase j;  y : Fin 6;  hy : y ∈ (op l).erase j;  n : x ≠ y  ⊢ -f - -(Bo M p p j) f = -(f - (Bo M p p j) f) -/ abel
  rw [(by decide : ∀ j, univ.erase j = (op 0).erase j ∪ (op 3).erase j) j, sum_union ((by decide : ∀ j, Disjoint ((op 0).erase j) ((op 3).erase j)) j)]
  --> ⊢ ∑ x ∈ (op 0).erase j, … j x + ∑ x ∈ (op 3).erase j, (fun i j => (ip (Qo M p i f)) ((((E j) a) a) (Qo M p i f))) j x ≤ …
  linarith [(k 0).pauli a, (k 3).pauli a]
lemma D2 (h : St f) (o : ON M p) : 0 ≤ 30 - 10 * ∑ b ∈ range M, g1 f (p b) (p b) + S2 M fun a b => g2 f (p a) (p b) (p a) (p b) := by
  have := SP_0 fun i j _ => ip0 (Qo M p i (Qo M p j f))
  --> this : 0 ≤ SP fun i j => (ip (Qo M p i (Qo M p j f))) (Qo M p i (Qo M p j f))
  have e i g : ip (Qo M p i g) (Qo M p i g) = ip g g - ∑ a ∈ range M, ip g (E i (p a) (p a) g) := by rw [QQ o]; /-> ⊢ (ip g) (Qo M p i g) = (ip g) g - ∑ a ∈ range M, (ip g) ((((E i) (p a)) (p a)) g) -/ simp [Qo, Bo]
  simp only [e _ (Qo _ _ _ _), SP_sub, SP_r, Neq h o, SP_sum, ← Deq _ o, sum_sub_distrib, ← mul_sum] at this
  --> this : 0 ≤ 5 * (6 - ∑ b ∈ range M, g1 f (p b) (p b)) - (5 * ∑ b ∈ range M, g1 f (p b) (p b) - ∑ x ∈ range M, ∑ b ∈ range M, g2 f (p x) (p b) (p x) (p b))
  unfold S2; /-> ⊢ 0 ≤ … + ∑ a ∈ range M, ∑ b ∈ range M, (fun a b => g2 f (p a) (p b) (p a) (p b)) a b -/ linarith
def S4 (M : ℕ) (f : ℕ → ℕ → ℕ → ℕ → ℝ) := S2 M fun a b => S2 M (f a b)
def Pos (f : H6) (M : ℕ) (p : ℕ → H1) (c : ℝ) (h : ℕ → ℕ → ℝ) (W : ℕ → ℕ → ℕ → ℕ → ℝ) :=
  0 ≤ c + S2 M (fun a b => h a b * g1 f (p a) (p b)) + S4 M fun a b c d => W a b c d * g2 f (p a) (p b) (p c) (p d)
lemma Pos.add {c c' h h' W W'} (A : Pos f M p c h W) (B : Pos f M p c' h' W') :
    Pos f M p (c + c') (fun a b => h a b + h' a b) fun a b c d => W a b c d + W' a b c d := by
  simp only [Pos, S4, S2, add_mul, sum_add_distrib] at *; linarith
lemma Pos.sum (n) {c : ℕ → ℝ} {h : ℕ → ℕ → ℕ → ℝ} {W : ℕ → ℕ → ℕ → ℕ → ℕ → ℝ} (A : ∀ r, Pos f M p (c r) (h r) (W r)) :
    Pos f M p (∑ r ∈ range n, c r) (fun a b => ∑ r ∈ range n, h r a b) fun a b c d => ∑ r ∈ range n, W r a b c d := by
  induction n with
  --> ⊢ Pos f M p (∑ r ∈ range 0, c r) (fun a b => ∑ r ∈ range 0, h r a b) fun a b c d => ∑ r ∈ range 0, W r a b c d
  | zero => simp [Pos, S4, S2]
  --> ih : Pos f M p (∑ r ∈ range n, c r) (fun a b => ∑ r ∈ range n, h r a b) fun a b c d => ∑ r ∈ range n, W r a b c d
  --> ⊢ Pos f M p (∑ r ∈ range (n + 1), c r) (fun a b => ∑ r ∈ range (n + 1), h r a b) fun a b c d => ∑ r ∈ range (n + 1), W r a b c d
  | succ n ih => simpa only [sum_range_succ] using ih.add (A n)
lemma s01 (F : ℕ → ℕ → ℕ → ℕ → ℝ) : S4 M F = S4 M fun a b c d => F b a c d := by unfold S4 S2; exact sum_comm
lemma s12 (F : ℕ → ℕ → ℕ → ℕ → ℝ) : S4 M F = S4 M fun a b c d => F a c b d := by unfold S4 S2; exact sum_congr rfl fun _ _ => sum_comm
lemma s23 (F : ℕ → ℕ → ℕ → ℕ → ℝ) : S4 M F = S4 M fun a b c d => F a b d c := by unfold S4 S2; exact sum_congr rfl fun _ _ => sum_congr rfl fun _ _ => sum_comm
variable (B : ℕ → ℕ → ℝ)
lemma x1 : ∑ a ∈ range M, g1 f (lc M (B a) p) (lc M (B a) p) = S2 M fun a b => (∑ k ∈ range M, B k a * B k b) * g1 f (p a) (p b) := by
  simp only [g1a]; simp only [g1b, S2, sum_mul]; symm; rw [sum_comm_cycle]; /-> ⊢ ∑ z ∈ range M, ∑ x ∈ range M, ∑ y ∈ range M, B z x * B z y * g1 f (p x) (p y) = ∑ x ∈ range M, ∑ x_1 ∈ range M, B x x_1 * ∑ k ∈ range M, B x k * g1 f (p x_1) (p k) -/ dsum
lemma x2 : (S2 M fun c a => g2 f (lc M (B a) p) (p c) (p a) (lc M (B c) p)) = S4 M fun a b c d => B c a * B b d * g2 f (p a) (p b) (p c) (p d) := by
  rw [s01, s12]; simp only [g2a]; simp only [g2d, S4, S2]; /-> ⊢ ∑ x ∈ range M, ∑ x_1 ∈ range M, ∑ x_2 ∈ range M, B x_1 x_2 * ∑ k ∈ range M, B x k * g2 f (p x_2) (p x) (p x_1) (p k) = ∑ x ∈ range M, ∑ b ∈ range M, ∑ x_1 ∈ range M, ∑ x_2 ∈ range M, B b x_1 * B x x_2 * g2 f (p x_1) (p x) (p b) (p x_2) -/ dsum
lemma x3 : (S2 M fun c a => g2 f (lc M (B a) p) (p c) (lc M (B c) p) (p a)) = S4 M fun a b c d => B d a * B b c * g2 f (p a) (p b) (p c) (p d) := by
  rw [s23, s01, s12]; simp only [g2a]; simp only [g2c, S4, S2]; /-> ⊢ ∑ x ∈ range M, ∑ x_1 ∈ range M, ∑ x_2 ∈ range M, B x_1 x_2 * ∑ k ∈ range M, B x k * g2 f (p x_2) (p x) (p k) (p x_1) = ∑ x ∈ range M, ∑ b ∈ range M, ∑ x_1 ∈ range M, ∑ x_2 ∈ range M, B b x_1 * B x x_2 * g2 f (p x_1) (p x) (p x_2) (p b) -/ dsum
lemma PG0 (h : St f) (o : ON M p) (t : ℝ) : Pos f M p (t * t) (fun a b => ∑ k ∈ range M, B k a * B k b + 2 * t * B a b) fun a b c d => B c a * B b d := by
  refine (G0 (fun a => lc M (B a) p) h o t).trans_eq ?_
  --> ⊢ (t * t + (∑ a ∈ range M, g1 f (lc M (B a) p) (lc M (B a) p) + 2 * t * ∑ a ∈ range M, g1 f (p a) (lc M (B a) p)) + S2 M fun c a => g2 f (lc M (B a) p) (p c) (p a) (lc M (B c) p)) = (t * t + S2 M fun a b => … a b * g1 f (p a) (p b)) + S4 M fun a b c d => (fun a b c d => B c a * B b d) a b c d * g2 f (p a) (p b) (p c) (p d)
  rw [x1, x2]; /-> ⊢ (t * t + ((S2 M fun a b => (∑ k ∈ range M, B k a * B k b) * g1 f (p a) (p b)) + …) + S4 M fun a b c d => B c a * B b d * g2 f (p a) (p b) (p c) (p d)) = … -/ simp only [g1b, S2, add_mul, sum_add_distrib, mul_sum, mul_assoc]
lemma PG1 (h : St f) (o : ON M p) : Pos f M p 0 (fun a b => 3 * ∑ k ∈ range M, B k a * B k b) fun a b c d => -(B c a * B b d + 2 * (B d a * B b c)) := by
  refine (G1 (fun a => lc M (B a) p) h o).trans_eq ?_
  --> ⊢ ((3 * ∑ a ∈ range M, g1 f (lc M (B a) p) (lc M (B a) p) - S2 M fun c a => g2 f (lc M (B a) p) (p c) (p a) (lc M (B c) p)) - 2 * S2 M fun c a => g2 f (lc M (B a) p) (p c) (lc M (B c) p) (p a)) = (0 + S2 M fun a b => … a b * g1 f (p a) (p b)) + S4 M fun a b c d => (fun a b c d => …) a b c d * g2 f (p a) (p b) (p c) (p d)
  rw [x1, x2, x3]; simp only [S4, S2, neg_mul, sum_neg_distrib, add_mul, sum_add_distrib, mul_assoc (2:ℝ), mul_assoc (3:ℝ), ← mul_sum]; ring
lemma PQ (h : St f) (o : ON M p) (hz : ∀ a b, B a b = B b a) : Pos f M p (2 * S2 M fun a b => B a b * B a b) (fun a b => -(2 * ∑ k ∈ range M, B k a * B k b)) fun a b c d => B b a * B d c := by
  refine (QC (fun a => lc M (B a) p) h o B hz rfl).trans_eq ?_
  --> ⊢ (2 * ∑ a ∈ range M, (ip (lc M (B a) p)) (lc M (B a) p) - 2 * ∑ a ∈ range M, g1 f (lc M (B a) p) (lc M (B a) p) + S2 M fun b a => g2 f (lc M (B b) p) (p b) (lc M (B a) p) (p a)) = ((2 * S2 M fun a b => B a b * B a b) + S2 M fun a b => … a b * g1 f (p a) (p b)) + S4 M fun a b c d => (fun a b c d => B b a * B d c) a b c d * g2 f (p a) (p b) (p c) (p d)
  congr 1
  --> ⊢ … = (2 * S2 M fun a b => B a b * B a b) + …
  · rw [x1]; simp only [o.ip, S2, neg_mul, sum_neg_distrib, mul_assoc (2:ℝ), ← mul_sum]; /-> ⊢ 2 * ∑ x ∈ range M, ∑ k ∈ range M, B x k * B x k - 2 * ∑ x ∈ range M, ∑ x_1 ∈ range M, (∑ k ∈ range M, B k x * B k x_1) * g1 f (p x) (p x_1) = 2 * ∑ x ∈ range M, ∑ k ∈ range M, B x k * B x k + -(2 * ∑ i ∈ range M, ∑ i_1 ∈ range M, (∑ k ∈ range M, B k i * B k i_1) * g1 f (p i) (p i_1)) -/ ring
  --> ⊢ (S2 M fun b a => g2 f (lc M (B b) p) (p b) (lc M (B a) p) (p a)) = S4 M fun a b c d => (fun a b c d => B b a * B d c) a b c d * g2 f (p a) (p b) (p c) (p d)
  rw [s23, s01, s12]; simp only [g2a]; simp only [g2c, S4, S2]; /-> ⊢ ∑ x ∈ range M, ∑ x_1 ∈ range M, ∑ x_2 ∈ range M, B x x_2 * ∑ k ∈ range M, B x_1 k * g2 f (p x_2) (p x) (p k) (p x_1) = ∑ x ∈ range M, ∑ b ∈ range M, ∑ x_1 ∈ range M, ∑ x_2 ∈ range M, B x x_1 * B b x_2 * g2 f (p x_1) (p x) (p x_2) (p b) -/ dsum
lemma x4 : g1 f (lc M c p) (lc M c p) = S2 M fun a b => c a * c b * g1 f (p a) (p b) := by
  simp only [g1a]; simp only [g1b, S2]; /-> ⊢ ∑ x ∈ range M, c x * ∑ k ∈ range M, c k * g1 f (p x) (p k) = ∑ x ∈ range M, ∑ x_1 ∈ range M, c x * c x_1 * g1 f (p x) (p x_1) -/ dsum
lemma sdl {a} (F : ℕ → ℝ) (h : a ∈ range M) : ∑ b ∈ range M, dl a b * F b = F a := by simp [dl, h]
lemma x5 : ∑ b ∈ range M, g2 f (lc M c p) (p b) (lc M c p) (p b) = S4 M fun a b e d => c a * c e * dl b d * g2 f (p a) (p b) (p e) (p d) := by
  rw [s01]; simp only [g2a]; /-> ⊢ ∑ x ∈ range M, ∑ k ∈ range M, c k * g2 f (p k) (p x) (lc M c p) (p x) = S4 M fun a b c_1 d => c b * c c_1 * dl a d * g2 f (p b) (p a) (p c_1) (p d) -/ simp +contextual only [g2c, S4, S2, mul_assoc, ← mul_sum, sdl]
lemma x6 : ∑ b ∈ range M, g1 f (p b) (p b) = S2 M fun a b => dl a b * g1 f (p a) (p b) := by simp +contextual only [S2, sdl]
lemma PD0 (o : ON M p) {e : H1} (he : ip e e = 1) : Pos f M p 0 (fun a b => 5 * (c a * c b)) fun a b e d => -(c a * c e * dl b d) := by
  refine (D0 (f := f) (lc M c p) o he).trans_eq ?_
  --> ⊢ 5 * g1 f (lc M c p) (lc M c p) - ∑ b ∈ range M, g2 f (lc M c p) (p b) (lc M c p) (p b) = (0 + S2 M fun a b => (fun a b => 5 * (c a * c b)) a b * g1 f (p a) (p b)) + S4 M fun a b c_1 d => (fun a b e d => -(c a * c e * dl b d)) a b c_1 d * g2 f (p a) (p b) (p c_1) (p d)
  rw [x4, x5]; simp only [S4, S2, neg_mul, sum_neg_distrib, mul_assoc (5:ℝ), ← mul_sum]; /-> ⊢ 5 * ∑ x ∈ range M, ∑ x_1 ∈ range M, c x * c x_1 * g1 f (p x) (p x_1) - ∑ x ∈ range M, ∑ b ∈ range M, ∑ x_1 ∈ range M, ∑ x_2 ∈ range M, c x * c x_1 * dl b x_2 * g2 f (p x) (p b) (p x_1) (p x_2) = 0 + 5 * ∑ i ∈ range M, ∑ i_1 ∈ range M, c i * c i_1 * g1 f (p i) (p i_1) + -∑ x ∈ range M, ∑ x_1 ∈ range M, ∑ x_2 ∈ range M, ∑ x_3 ∈ range M, c x * c x_2 * dl x_1 x_3 * g2 f (p x) (p x_1) (p x_2) (p x_3) -/ ring
lemma PD1 (h : St f) (o : ON M p) : Pos f M p (12 * ∑ k ∈ range M, c k * c k) (fun a b => -(5 * (c a * c b) + 2 * (∑ k ∈ range M, c k * c k) * dl a b)) fun a b e d => c a * c e * dl b d := by
  have := D1 (lc M c p) h o
  --> this : 5 * g1 f (lc M c p) (lc M c p) - ∑ b ∈ range M, g2 f (lc M c p) (p b) (lc M c p) (p b) ≤ 2 * (ip (lc M c p)) (lc M c p) * (6 - ∑ b ∈ range M, g1 f (p b) (p b))
  rw [x4, x5, x6, o.ip] at this
  --> this : ((5 * S2 M fun a b => c a * c b * g1 f (p a) (p b)) - S4 M fun a b e d => c a * c e * dl b d * g2 f (p a) (p b) (p e) (p d)) ≤ (2 * ∑ k ∈ range M, c k * c k) * (6 - S2 M fun a b => dl a b * g1 f (p a) (p b))
  simp only [Pos, S2, neg_mul, sum_neg_distrib, add_mul, sum_add_distrib, mul_assoc, ← mul_sum] at this ⊢; linarith
lemma PD2 (h : St f) (o : ON M p) (t : ℝ) : Pos f M p (30 * (t * t)) (fun a b => -(10 * (t * t) * dl a b)) fun a b e d => t * t * dl a e * dl b d := by
  have := mul_nonneg (mul_self_nonneg t) (D2 h o)
  --> this : 0 ≤ t * t * (30 - 10 * ∑ b ∈ range M, g1 f (p b) (p b) + S2 M fun a b => g2 f (p a) (p b) (p a) (p b))
  simp +contextual only [Pos, S4, S2, neg_mul, sum_neg_distrib, mul_assoc, ← mul_sum, sdl] at this ⊢; /-> this : 0 ≤ t * (t * (… + ∑ x ∈ range M, ∑ x_1 ∈ range M, g2 f (p x) (p x_1) (p x) (p x_1)))  ⊢ 0 ≤ 30 * (t * t) + -(10 * (t * (t * ∑ i ∈ range M, g1 f (p i) (p i)))) + t * (t * ∑ i ∈ range M, ∑ i_1 ∈ range M, g2 f (p i) (p i_1) (p i) (p i_1)) -/ linarith
lemma cusp (h : St f) {e : H1} (he : ip e e = 1) {i j} (k : ¬ sm i j) (z : H6) :
    0 ≤ 2 * ip z (E j e b (E i e a f)) + ip b b * ip z z + ip f (E i a a f) / 3 := by
  have A := (h.op i).E e a (nop i)
  --> A : An (op i) ((((E i) e) a) f)
  rw [← Eee _ _ he i]; generalize E i e a f = g at *
  --> g : H (Fin 6 → Space);  A : An (op i) g
  --> ⊢ 0 ≤ 2 * (ip z) ((((E j) e) b) g) + (ip b) b * (ip z) z + (ip g) g / 3
  have B := A.pauli b
  --> B : ∑ i ∈ op i, (ip g) ((((E i) b) b) g) ≤ (ip b) b * (ip g) g
  have : ∀ l ∈ op i, ip g (E l b b g) = ip g (E j b b g) := fun l hl => by
    --> l : Fin 6;  hl : l ∈ op i  ⊢ (ip g) ((((E l) b) b) g) = (ip g) ((((E j) b) b) g)
    by_cases n : l = j; /-> n : l = j -/ rw [n]
    --> n : ¬l = j
    have := P_adj l j g (E l b b g)
    --> this : (ip ((P l j) g)) ((((E l) b) b) g) = (ip g) ((P l j) ((((E l) b) b) g))
    simpa [PE, A l hl j (by simpa [op]) n] using this
  rw [sum_congr rfl this, sum_const, (by decide : ∀ i, (op i).card = 3) i, ← Eee _ _ he j] at B
  --> B : 3 • (ip ((((E j) e) b) g)) ((((E j) e) b) g) ≤ (ip b) b * (ip g) g
  generalize E j e b g = w at *
  --> w : H (Fin 6 → Space);  B : 3 • (ip w) w ≤ (ip b) b * (ip g) g
  --> ⊢ 0 ≤ 2 * (ip z) w + (ip b) b * (ip z) z + (ip g) g / 3
  simp at B
  --> B : 3 * (ip w) w ≤ (ip b) b * (ip g) g
  have := abs_le_of_sq_le_sq' (a := 2 * ip z w) (b := ip b b * ip z z + ip g g / 3)
    (by nlinarith [ip_cs z w, ip0 z, sq_nonneg (ip b b * ip z z - ip g g / 3)]) (by nlinarith [ip0 b, ip0 z, ip0 g])
  --> this : -((ip b) b * (ip z) z + (ip g) g / 3) ≤ 2 * (ip z) w ∧ 2 * (ip z) w ≤ (ip b) b * (ip z) z + (ip g) g / 3
  linarith
end
abbrev V3 := Fin 3 → ℝ
def d2 (A B : V3) := ∑ k, (A k - B k) ^ 2
lemma d2e (A B) : d2 A B = (A 0 - B 0) ^ 2 + (A 1 - B 1) ^ 2 + (A 2 - B 2) ^ 2 := Fin.sum_univ_three _
lemma d20 (A B) : 0 ≤ d2 A B := by unfold d2; positivity
lemma d2k (A B : V3) (k) : (A k - B k) ^ 2 ≤ d2 A B := single_le_sum (f := fun k => (A k - B k) ^ 2) (fun _ _ => sq_nonneg _) (mem_univ k)
lemma d2n (x y : Space) : ‖x - y‖ ^ 2 = d2 x y := by simp [EuclideanSpace.norm_sq_eq, d2]
@[fun_prop] lemma d2c (A) : Continuous fun x : Space => d2 x A := by unfold d2; /-> ⊢ Continuous fun x => ∑ k, (x.ofLp k - A k) ^ 2 -/ fun_prop
@[fun_prop] lemma d2m (A) : Measurable fun x : V3 => d2 x A := by unfold d2; /-> ⊢ Measurable fun x => ∑ k, (x k - A k) ^ 2 -/ fun_prop
def G (a : ℝ) (A : V3) (x : Space) := rexp (-(a * d2 x A))
@[fun_prop] lemma Gc (a A) : Continuous (G a A) := by unfold G; fun_prop
lemma Gp (a A x) : 0 < G a A x := exp_pos _
lemma Gb {a} (h : 0 ≤ a) (A x) : ‖G a A x‖ ≤ 1 := by simp [G]; /-> ⊢ 0 ≤ a * d2 x.ofLp A -/ exact mul_nonneg h (d20 _ _)
lemma Gpr (a A x) : G a A x = ∏ k, rexp (-(a * (x k - A k) ^ 2)) := by simp [G, d2, ← exp_sum, mul_sum]
def mid (a b : ℝ) (A B : V3) : V3 := fun k => (a * A k + b * B k) / (a + b)
lemma GG {a b} (ha : 0 ≤ a) (hb : 0 ≤ b) (A B x) : G a A x * G b B x = rexp (-(a * b / (a + b) * d2 A B)) * G (a + b) (mid a b A B) x := by
  by_cases h : a + b = 0
  --> h : a + b = 0
  · simp [G, show a = 0 by linarith, show b = 0 by linarith]
  --> h : ¬a + b = 0
  simp only [G, ← exp_add, d2e, mid]; congr 1; field_simp; /-> ⊢ (-(a * ((x.ofLp 0 - A 0) ^ 2 + (x.ofLp 1 - A 1) ^ 2 + (x.ofLp 2 - A 2) ^ 2)) + -(b * ((x.ofLp 0 - B 0) ^ 2 + (x.ofLp 1 - B 1) ^ 2 + (x.ofLp 2 - B 2) ^ 2))) * (a + b) = -(a * b * ((A 0 - B 0) ^ 2 + (A 1 - B 1) ^ 2 + (A 2 - B 2) ^ 2)) + -((x.ofLp 0 * (a + b) - (a * A 0 + b * B 0)) ^ 2 + (x.ofLp 1 * (a + b) - (a * A 1 + b * B 1)) ^ 2 + (x.ofLp 2 * (a + b) - (a * A 2 + b * B 2)) ^ 2) -/ ring
def m0 (p : ℝ) := π / p * √(π / p)
lemma HI.sp {f : V3 → ℝ} {c} (h : HI f c) : HI (fun x : Space => f x) c := h.mp (PiLp.volume_preserving_ofLp _)
section
variable {p : ℝ} (hp : 0 < p)
include hp
lemma gi (n : ℕ) : Integrable fun x : ℝ => x ^ n * rexp (-(p * x ^ 2)) := by
  simpa using integrable_rpow_mul_exp_neg_mul_sq hp (s := n) (by linarith [n.cast_nonneg (α := ℝ)])
lemma gr (n : ℕ) : HI (fun x : ℝ => n * (x ^ (n - 1) * rexp (-(p * x ^ 2))) - 2 * p * (x ^ (n + 1) * rexp (-(p * x ^ 2)))) 0 := by
  have i := (((hi (gi hp (n-1))).mul n).sub ((hi (gi hp (n+1))).mul (2 * p))).i
  --> i : Integrable (fun x => ↑n * (x ^ (n - 1) * rexp (-(p * x ^ 2))) - 2 * p * (x ^ (n + 1) * rexp (-(p * x ^ 2)))) volume
  refine ⟨i, integral_eq_zero_of_hasDerivAt_of_integrable (fun x => ?_) i (gi hp n)⟩
  --> x : ℝ  ⊢ HasDerivAt (fun x => x ^ n * rexp (-(p * x ^ 2))) (… - …) x
  exact ((hasDerivAt_pow n x).mul ((hasDerivAt_pow 2 x).const_mul p).neg.exp).congr_deriv (by simp; /-> ⊢ ↑n * x ^ (n - 1) * rexp (-(p * x ^ 2)) + -(x ^ n * (rexp (-(p * x ^ 2)) * (p * (2 * x)))) = … - … -/ ring)
lemma g1d (P A B a b c d : ℝ) : HI (fun x : ℝ => (a * (x - A) ^ 2 + b) * (c * (x - B) ^ 2 + d) * rexp (-(p * (x - P) ^ 2)))
    (√(π / p) * ((a * (1 / (2 * p) + (P - A) ^ 2) + b) * (c * (1 / (2 * p) + (P - B) ^ 2) + d) + a * c * (1 / (2 * p * p) + 2 * (P - A) * (P - B) / p))) := by
  have h0 : HI (fun x : ℝ => rexp (-(p * x ^ 2))) √(π / p) := ⟨by simpa using gi hp 0, by simpa using integral_gaussian p⟩
  have q (c0 c1 c2 c3 c4 : ℝ) := ((((h0.mul (c0 + (c2 + 3 * c4 / (2 * p)) / (2 * p))).sub ((gr hp 0).mul ((c1 + c3 / p) / (2 * p)))).sub
    ((gr hp 1).mul ((c2 + 3 * c4 / (2 * p)) / (2 * p)))).sub ((gr hp 2).mul (c3 / (2 * p)))).sub ((gr hp 3).mul (c4 / (2 * p)))
  refine ((q ((a * (P-A)^2 + b) * (c * (P-B)^2 + d)) (2*a*(P-A) * (c * (P-B)^2 + d) + 2*c*(P-B) * (a * (P-A)^2 + b))
    (a * (c * (P-B)^2 + d) + c * (a * (P-A)^2 + b) + 4*a*c*(P-A)*(P-B)) (2*a*c*(2*P-A-B)) (a*c)).mp (measurePreserving_sub_right volume P)).cg (fun x => ?_) ?_
  --> x : ℝ  ⊢ (long)
  · norm_num; field_simp; ring
  · field_simp; ring
lemma g2d_ (P A B : V3) (a b c d : ℝ) : HI (fun x : Space => (a * d2 x A + b) * (c * d2 x B + d) * G p P x)
    (m0 p * ((a * (3 / (2 * p) + d2 P A) + b) * (c * (3 / (2 * p) + d2 P B) + d) + a * c * (3 / (2 * p * p) + (d2 P A + d2 P B - d2 A B) / p))) := by
  have := HI.sum univ fun (k : Fin 3) _ => HI.sum univ fun (l : Fin 3) _ => (HI.pi fun m : Fin 3 =>
    g1d hp (P m) (A m) (B m) (if m = k then a else 0) (if m = k then b / 3 else 1) (if m = l then c else 0) (if m = l then d / 3 else 1)).sp
  have e : m0 p = √(π / p) ^ 2 * √(π / p) := by rw [sq_sqrt (by positivity)]; /-> ⊢ m0 p = π / p * √(π / p) -/ rfl
  refine this.cg (fun x => ?_) ?_
  --> x : Space
  --> ⊢ … = ∑ i, ∑ i_1, ∏ i_2, ((if i_2 = i then a else 0) * (x.ofLp i_2 - A i_2) ^ 2 + if i_2 = i then b / 3 else 1) * ((if i_2 = i_1 then c else 0) * (x.ofLp i_2 - B i_2) ^ 2 + if i_2 = i_1 then d / 3 else 1) * rexp (-(p * (x.ofLp i_2 - P i_2) ^ 2))
  · simp [Gpr, d2, Fin.sum_univ_three, Fin.prod_univ_three]; grind
  --> ⊢ m0 p * … = ∑ i, ∑ i_1, ∏ i_2, √(π / p) * (((if i_2 = i then a else 0) * (1 / (2 * p) + (P i_2 - A i_2) ^ 2) + if i_2 = i then b / 3 else 1) * ((if i_2 = i_1 then c else 0) * (1 / (2 * p) + (P i_2 - B i_2) ^ 2) + if i_2 = i_1 then d / 3 else 1) + ((if i_2 = i then a else 0) * if i_2 = i_1 then c else 0) * (1 / (2 * p * p) + 2 * (P i_2 - A i_2) * (P i_2 - B i_2) / p))
  · rw [e]; generalize √(π / p) = s; simp [d2, Fin.sum_univ_three, Fin.prod_univ_three]; /-> s : ℝ  ⊢ (long) -/ ring
lemma gm1 (P A : V3) (a b : ℝ) : HI (fun x : Space => (a * d2 x A + b) * G p P x) (m0 p * (a * (3 / (2 * p) + d2 P A) + b)) := by
  simpa using g2d_ hp P A A a b 0 1
lemma gm0 (P : V3) : HI (G p P) (m0 p) := by simpa using gm1 hp P P 0 1
lemma Gmem (P : V3) {f : Space → ℝ} (c : Continuous f) (h : ∀ x, |f x| ≤ d2 x P + 1) : (fun x => f x * G p P x) ∈ HS Space := by
  have k x : ‖f x * G p P x‖ ≤ (1 * d2 x P + 1) * G p P x := norm_mul_le_of_le (by simpa using h x) (by simp [G])
  refine ⟨by fun_prop, (gm1 hp P P 1 1).i.mono' (by fun_prop) (.of_forall k), 1 / p + 1, fun x => (k x).trans ?_⟩
  --> x : Space  ⊢ (1 * d2 x.ofLp P + 1) * G p P x ≤ 1 / p + 1
  rw [G, exp_neg, ← div_eq_mul_inv, div_le_iff₀ (exp_pos _)]
  --> ⊢ 1 * d2 x.ofLp P + 1 ≤ (1 / p + 1) * rexp (p * d2 x.ofLp P)
  refine le_trans ?_ (mul_le_mul_of_nonneg_left (add_one_le_exp _) (by positivity))
  --> ⊢ 1 * d2 x.ofLp P + 1 ≤ (1 / p + 1) * (p * d2 x.ofLp P + 1)
  have := d20 x P; field_simp; /-> this : 0 ≤ d2 x.ofLp P  ⊢ (d2 x.ofLp P + 1) * p ≤ (1 + p) * (d2 x.ofLp P * p + 1) -/ nlinarith [mul_nonneg (sq_nonneg p) this]
def gH (P : V3) : H Space := mk (G p P) (by simpa using Gmem hp P (f := fun _ => 1) continuous_const (by simp [d20]))
@[simp] lemma gH_a (P x) : gH hp P x = G p P x := rfl
end
def F0 (T : ℝ) := ∫ t in (0:ℝ)..1, rexp (-T * t ^ 2)
lemma inv_rep {p r : ℝ} (hp : 0 < p) (hr : 0 < r) :
    ∫ u in Set.Ioo (0:ℝ) 1, √p / √(1 - u ^ 2) ^ 3 * rexp (-(p * u ^ 2 / (1 - u ^ 2) * r ^ 2)) = √π / (2 * r) := by
  have sp := sqrt_pos.2 hp
  --> sp : 0 < √p
  have k u (h : u ∈ Set.Ioo (0:ℝ) 1) : 0 < 1 - u ^ 2 := by nlinarith [h.1, h.2]
  have q u (h : u ∈ Set.Ioo (0:ℝ) 1) : (√p * u / √(1 - u ^ 2)) ^ 2 = p * u ^ 2 / (1 - u ^ 2) := by
    rw [div_pow, mul_pow, sq_sqrt hp.le, sq_sqrt (k u h).le]
  have im : (fun u => √p * u / √(1 - u ^ 2)) '' Set.Ioo 0 1 = Set.Ioi 0 := by
    ext t; constructor
    --> t : ℝ  ⊢ t ∈ (fun u => √p * u / √(1 - u ^ 2)) '' Set.Ioo 0 1 → t ∈ Set.Ioi 0
    · rintro ⟨u, h, rfl⟩; /-> u : ℝ;  h : u ∈ Set.Ioo 0 1  ⊢ (fun u => √p * u / √(1 - u ^ 2)) u ∈ Set.Ioi 0 -/ exact div_pos (mul_pos sp h.1) (sqrt_pos.2 (k u h))
    --> t : ℝ  ⊢ t ∈ Set.Ioi 0 → t ∈ (fun u => √p * u / √(1 - u ^ 2)) '' Set.Ioo 0 1
    · intro (h : 0 < t)
      --> h : 0 < t
      have m : √(t ^ 2 / (p + t ^ 2)) ∈ Set.Ioo (0:ℝ) 1 := ⟨by positivity, by rw [sqrt_lt' one_pos, div_lt_iff₀ (by positivity)]; /-> ⊢ t ^ 2 < 1 ^ 2 * (p + t ^ 2) -/ linarith⟩
      refine ⟨_, m, (sq_eq_sq₀ (by positivity) h.le).1 ?_⟩
      --> ⊢ (fun u => √p * u / √(1 - u ^ 2)) √(t ^ 2 / (p + t ^ 2)) ^ 2 = t ^ 2
      rw [q _ m, sq_sqrt (by positivity)]; field_simp; /-> ⊢ p / (p + t ^ 2 - t ^ 2) = 1 -/ simp [hp.ne']
  have := integral_image_eq_integral_abs_deriv_smul (s := Set.Ioo 0 1) (f := fun u => √p * u / √(1 - u ^ 2)) (f' := fun u => √p / √(1 - u ^ 2) ^ 3) measurableSet_Ioo
    (fun u h => by
      --> u : ℝ;  h : u ∈ Set.Ioo 0 1
      --> ⊢ HasDerivWithinAt (fun u => √p * u / √(1 - u ^ 2)) (√p / √(1 - u ^ 2) ^ 3) (Set.Ioo 0 1) u
      have s := sqrt_pos.2 (k u h)
      --> s : 0 < √(1 - u ^ 2)
      refine ((((hasDerivAt_id' u).const_mul √p).div (((hasDerivAt_pow 2 u).const_sub 1).sqrt (k u h).ne') s.ne').congr_deriv ?_).hasDerivWithinAt
      --> ⊢ (√p * 1 * √(1 - u ^ 2) - √p * u * (-(↑2 * u ^ (2 - 1)) / (2 * √(1 - u ^ 2)))) / √(1 - u ^ 2) ^ 2 = √p / √(1 - u ^ 2) ^ 3
      norm_num; field_simp; rw [sq_sqrt (k u h).le]; /-> ⊢ 1 - u ^ 2 - -u ^ 2 = 1 -/ ring)
    (fun u h v l e => by
      --> u : ℝ;  h : u ∈ Set.Ioo 0 1;  v : ℝ;  l : v ∈ Set.Ioo 0 1
      --> e : (fun u => √p * u / √(1 - u ^ 2)) u = (fun u => √p * u / √(1 - u ^ 2)) v  ⊢ u = v
      have := congrArg (· ^ 2) e; simp only [q u h, q v l] at this
      --> this : p * u ^ 2 / (1 - u ^ 2) = p * v ^ 2 / (1 - v ^ 2)
      rw [div_eq_div_iff (k u h).ne' (k v l).ne'] at this
      --> this : p * u ^ 2 * (1 - v ^ 2) = p * v ^ 2 * (1 - u ^ 2)
      exact (sq_eq_sq₀ h.1.le l.1.le).1 (mul_left_cancel₀ hp.ne' (by linarith))) (fun t => rexp (-r ^ 2 * t ^ 2))
  --> this : ∫ (x : ℝ) in (fun u => √p * u / √(1 - u ^ 2)) '' Set.Ioo 0 1, rexp (-r ^ 2 * x ^ 2) = ∫ (x : ℝ) in Set.Ioo 0 1, |√p / √(1 - x ^ 2) ^ 3| • rexp (-r ^ 2 * (√p * x / √(1 - x ^ 2)) ^ 2)
  rw [im, integral_gaussian_Ioi, sqrt_div pi_pos.le, sqrt_sq hr.le] at this
  --> this : √π / r / 2 = ∫ (x : ℝ) in Set.Ioo 0 1, |√p / √(1 - x ^ 2) ^ 3| • rexp (-r ^ 2 * (√p * x / √(1 - x ^ 2)) ^ 2)
  refine Eq.trans (setIntegral_congr_fun measurableSet_Ioo fun u h => ?_) (this.symm.trans (by ring))
  --> u : ℝ;  h : u ∈ Set.Ioo 0 1
  --> ⊢ … = |√p / √(1 - u ^ 2) ^ 3| • rexp (-r ^ 2 * (√p * u / √(1 - u ^ 2)) ^ 2)
  simp only [q u h, smul_eq_mul]; rw [abs_of_nonneg (by positivity)]; /-> ⊢ … = √p / √(1 - u ^ 2) ^ 3 * rexp (-r ^ 2 * (p * u ^ 2 / (1 - u ^ 2))) -/ ring_nf
lemma coulG {p a b : ℝ} (hp : 0 < p) (ha : 0 ≤ a) (hb : 0 ≤ b) (P : V3) (C : Space) :
    HI (fun x : Space => (a * d2 x C + b) * G p P x / ‖x - C‖)
      (2 * π / p * ∫ u in (0:ℝ)..1, (a * (3 * (1 - u ^ 2) / (2 * p) + d2 P C * (1 - u ^ 2) ^ 2) + b) * rexp (-(p * d2 P C) * u ^ 2)) := by
  rw [← intervalIntegral.integral_const_mul, intervalIntegral.integral_of_le zero_le_one, integral_Ioc_eq_integral_Ioo]
  --> ⊢ HI … (∫ (t : ℝ) in Set.Ioo 0 1, 2 * π / p * ((a * (3 * (1 - t ^ 2) / (2 * p) + d2 P C.ofLp * (1 - t ^ 2) ^ 2) + b) * rexp (-(p * d2 P C.ofLp) * t ^ 2)) ∂volume)
  let F (u : ℝ) (x : Space) := 2 / √π * ((a * d2 x C + b) * G p P x) * (√p / √(1 - u ^ 2) ^ 3 * G (p * u ^ 2 / (1 - u ^ 2)) C x)
  have sp := sqrt_pos.2 hp
  --> sp : 0 < √p
  have A : ∀ᵐ u ∂volume.restrict (Set.Ioo 0 1), HI (F u) (2 * π / p * ((a * (3 * (1 - u ^ 2) / (2 * p) + d2 P C * (1 - u ^ 2) ^ 2) + b) * rexp (-(p * d2 P C) * u ^ 2))) := by
    refine ae_restrict_of_forall_mem measurableSet_Ioo fun u h => ?_
    --> u : ℝ;  h : u ∈ Set.Ioo 0 1
    have k : 0 < 1 - u ^ 2 := by nlinarith [h.1, h.2]
    have e : p + p * u ^ 2 / (1 - u ^ 2) = p / (1 - u ^ 2) := by field_simp; /-> ⊢ 1 - u ^ 2 + u ^ 2 = 1 -/ ring
    refine ((gm1 (div_pos hp k) (mid p (p * u ^ 2 / (1 - u ^ 2)) P C) C a b).mul (2 / √π * (√p / √(1 - u ^ 2) ^ 3) * rexp (-(p * d2 P C) * u ^ 2))).cg (fun x => ?_) ?_
    --> x : Space
    --> ⊢ F u x = 2 / √π * (√p / √(1 - u ^ 2) ^ 3) * rexp (-(p * d2 P C.ofLp) * u ^ 2) * ((a * d2 x.ofLp C.ofLp + b) * G (p / (1 - u ^ 2)) (mid p (p * u ^ 2 / (1 - u ^ 2)) P C.ofLp) x)
    · have := GG hp.le (b := p * u ^ 2 / (1 - u ^ 2)) (by positivity) P C x
      --> this : G p P x * G (p * u ^ 2 / (1 - u ^ 2)) C.ofLp x = rexp (-(p * (p * u ^ 2 / (1 - u ^ 2)) / (p + p * u ^ 2 / (1 - u ^ 2)) * d2 P C.ofLp)) * G (p + p * u ^ 2 / (1 - u ^ 2)) (mid p (p * u ^ 2 / (1 - u ^ 2)) P C.ofLp) x
      rw [e, show -(p * (p * u ^ 2 / (1 - u ^ 2)) / (p / (1 - u ^ 2)) * d2 P C) = -(p * d2 P C) * u ^ 2 by field_simp] at this
      --> this : … = rexp (-(p * d2 P C.ofLp) * u ^ 2) * G (p / (1 - u ^ 2)) … x
      simp only [F]; /-> ⊢ 2 / √π * ((a * d2 x.ofLp C.ofLp + b) * G p P x) * (√p / √(1 - u ^ 2) ^ 3 * G (p * u ^ 2 / (1 - u ^ 2)) C.ofLp x) = … -/ linear_combination (2 / √π * (√p / √(1 - u ^ 2) ^ 3) * (a * d2 x C + b)) * this
    --> ⊢ 2 * π / p * … = 2 / √π * (√p / √(1 - u ^ 2) ^ 3) * rexp (-(p * d2 P C.ofLp) * u ^ 2) * (m0 (p / (1 - u ^ 2)) * (a * (3 / (2 * (p / (1 - u ^ 2))) + d2 (mid p (p * u ^ 2 / (1 - u ^ 2)) P C.ofLp) C.ofLp) + b))
    · rw [show d2 (mid p (p * u ^ 2 / (1 - u ^ 2)) P C) C = d2 P C * (1 - u ^ 2) ^ 2 by simp only [d2e, mid, e]; field_simp; /-> ⊢ (P 0 * (1 - u ^ 2) + u ^ 2 * C.ofLp 0 - C.ofLp 0) ^ 2 + ((1 - u ^ 2) * P 1 + u ^ 2 * C.ofLp 1 - C.ofLp 1) ^ 2 + ((1 - u ^ 2) * P 2 + u ^ 2 * C.ofLp 2 - C.ofLp 2) ^ 2 = (1 - u ^ 2) ^ 2 * ((P 0 - C.ofLp 0) ^ 2 + (P 1 - C.ofLp 1) ^ 2 + (P 2 - C.ofLp 2) ^ 2) -/ ring,
        m0, sqrt_div pi_pos.le, sqrt_div hp.le, pow_succ (√_) 2, sq_sqrt k.le]
      --> ⊢ … = 2 / √π * (√p / ((1 - u ^ 2) * √(1 - u ^ 2))) * rexp (-(p * d2 P C.ofLp) * u ^ 2) * (π / (p / (1 - u ^ 2)) * (√π / (√p / √(1 - u ^ 2))) * (a * (3 / (2 * (p / (1 - u ^ 2))) + d2 P C.ofLp * (1 - u ^ 2) ^ 2) + b))
      have := sqrt_pos.2 k; /-> this : 0 < √(1 - u ^ 2) -/ field_simp
  have B : (fun x => ∫ u in Set.Ioo 0 1, F u x) =ᵐ[volume] fun x : Space => (a * d2 x C + b) * G p P x / ‖x - C‖ := by
    filter_upwards [volume.ae_ne C] with x h
    --> x : Space;  h : x ≠ C
    --> ⊢ ∫ (u : ℝ) in Set.Ioo 0 1, F u x = (a * d2 x.ofLp C.ofLp + b) * G p P x / ‖x - C‖
    simp only [F]; rw [integral_const_mul]; simp only [G, ← d2n]; rw [inv_rep hp (norm_pos_iff.2 (sub_ne_zero.2 h))]; /-> ⊢ 2 / √π * ((a * ‖x - C‖ ^ 2 + b) * rexp (-(p * d2 x.ofLp P))) * (√π / (2 * ‖x - C‖)) = (a * ‖x - C‖ ^ 2 + b) * rexp (-(p * d2 x.ofLp P)) / ‖x - C‖ -/ field_simp
  have I : Integrable (uncurry F) ((volume.restrict (Set.Ioo 0 1)).prod volume) := by
    refine (integrable_prod_iff (Measurable.aestronglyMeasurable (by simp only [F, G, d2, uncurry_def]; fun_prop))).2 ⟨A.mono fun u h => h.i, ?_⟩
    --> ⊢ Integrable (fun x => ∫ (y : Space), ‖uncurry F (x, y)‖) (volume.restrict (Set.Ioo 0 1))
    have n u x : ‖F u x‖ = F u x := norm_of_nonneg (by simp only [F, G, d2]; /-> u : ℝ;  x : Space  ⊢ 0 ≤ 2 / √π * ((a * ∑ x_1, (x.ofLp x_1 - C.ofLp x_1) ^ 2 + b) * rexp (-(p * ∑ x_1, (x.ofLp x_1 - P x_1) ^ 2))) * (√p / √(1 - u ^ 2) ^ 3 * rexp (-(p * u ^ 2 / (1 - u ^ 2) * ∑ x_1, (x.ofLp x_1 - C.ofLp x_1) ^ 2))) -/ positivity)
    simp only [uncurry, n]
    --> ⊢ Integrable (fun x => ∫ (y : Space), F x y) (volume.restrict (Set.Ioo 0 1))
    exact Integrable.congr ((Continuous.integrableOn_Icc (by fun_prop)).mono_set Set.Ioo_subset_Icc_self) (A.mono fun u h => h.e.symm)
  refine ⟨I.integral_prod_right.congr B, ?_⟩
  --> ⊢ ∫ (x : Space), … = ∫ (t : ℝ) in Set.Ioo 0 1, … ∂volume
  rw [← integral_congr_ae B, ← integral_integral_swap I]; /-> ⊢ ∫ (x : ℝ) in Set.Ioo 0 1, ∫ (y : Space), F x y = … -/ exact integral_congr_ae (A.mono fun u h => h.e)
lemma coul1 {p : ℝ} (hp : 0 < p) (P : V3) (C : Space) : HI (fun x : Space => G p P x * ‖x - C‖⁻¹) (2 * π / p * F0 (p * d2 P C)) := by
  simpa [F0, div_eq_mul_inv] using coulG hp le_rfl zero_le_one P C
lemma coulr {p : ℝ} (hp : 0 < p) (P : V3) (C : Space) : HI (fun x : Space => G p P x * ‖x - C‖)
    (2 * π / p * (((p * d2 P C + 1 / 2) * F0 (p * d2 P C) + rexp (-(p * d2 P C)) / 2) / p)) := by
  refine (coulG hp zero_le_one le_rfl P C).cg (fun x => by rw [← d2n]; by_cases h : ‖x - C‖ = 0; simp [h]; field_simp; ring) ?_
  --> ⊢ 2 * π / p * … = 2 * π / p * ∫ (u : ℝ) in 0..1, (1 * (3 * (1 - u ^ 2) / (2 * p) + d2 P C.ofLp * (1 - u ^ 2) ^ 2) + 0) * rexp (-(p * d2 P C.ofLp) * u ^ 2)
  congr 1; generalize d2 P C = d
  --> d : ℝ
  --> ⊢ ((p * d + 1 / 2) * F0 (p * d) + rexp (-(p * d)) / 2) / p = ∫ (u : ℝ) in 0..1, (1 * (3 * (1 - u ^ 2) / (2 * p) + d * (1 - u ^ 2) ^ 2) + 0) * rexp (-(p * d) * u ^ 2)
  rw [intervalIntegral.integral_eq_sub_of_hasDerivAt (f := fun u => ((p * d + 1 / 2) * (∫ t in (0:ℝ)..u, rexp (-(p * d) * t ^ 2)) + (u - u ^ 3 / 2) * rexp (-(p * d) * u ^ 2)) / p) _ (Continuous.intervalIntegrable (by fun_prop) _ _)]
  --> ⊢ … = (((p * d + 1 / 2) * ∫ (t : ℝ) in 0..1, rexp (-(p * d) * t ^ 2)) + (1 - 1 ^ 3 / 2) * rexp (-(p * d) * 1 ^ 2)) / p - (((p * d + 1 / 2) * ∫ (t : ℝ) in 0..0, rexp (-(p * d) * t ^ 2)) + (0 - 0 ^ 3 / 2) * rexp (-(p * d) * 0 ^ 2)) / p
  · norm_num [F0]; /-> ⊢ (((p * d + 1 / 2) * ∫ (t : ℝ) in 0..1, rexp (-(p * d * t ^ 2))) + rexp (-(p * d)) / 2) / p = (((p * d + 1 / 2) * ∫ (t : ℝ) in 0..1, rexp (-(p * d * t ^ 2))) + 1 / 2 * rexp (-(p * d))) / p -/ ring
  --> ⊢ ∀ x ∈ Set.uIcc 0 1, HasDerivAt (fun u => (((p * d + 1 / 2) * ∫ (t : ℝ) in 0..u, rexp (-(p * d) * t ^ 2)) + (u - u ^ 3 / 2) * rexp (-(p * d) * u ^ 2)) / p) ((1 * (3 * (1 - x ^ 2) / (2 * p) + d * (1 - x ^ 2) ^ 2) + 0) * rexp (-(p * d) * x ^ 2)) x
  intro u _
  --> u : ℝ;  a✝ : u ∈ Set.uIcc 0 1
  --> ⊢ HasDerivAt … ((1 * (3 * (1 - u ^ 2) / (2 * p) + d * (1 - u ^ 2) ^ 2) + 0) * rexp (-(p * d) * u ^ 2)) u
  refine ((((Continuous.integral_hasStrictDerivAt (f := fun t => rexp (-(p * d) * t ^ 2)) (by fun_prop) 0 u).hasDerivAt.const_mul _).add
    (((hasDerivAt_id' u).sub ((hasDerivAt_pow 3 u).div_const 2)).mul ((hasDerivAt_pow 2 u).const_mul _).exp)).div_const p).congr_deriv ?_
  --> ⊢ ((p * d + 1 / 2) * rexp (-(p * d) * u ^ 2) + ((1 - ↑3 * u ^ (3 - 1) / 2) * rexp (-(p * d) * u ^ 2) + ((fun x => x) - fun x => x ^ 3 / 2) u * (rexp (-(p * d) * u ^ 2) * (-(p * d) * (↑2 * u ^ (2 - 1)))))) / p = … * rexp (-(p * d) * u ^ 2)
  norm_num; field_simp; /-> ⊢ p * d * 2 + 1 + (2 - u ^ 2 * 3 + -(p * d * 2 * u ^ 2 * (2 - u ^ 2))) = (1 - u ^ 2) * (3 + p * d * 2 * (1 - u ^ 2)) -/ ring
lemma conv {p q c : ℝ} (hp : 0 < p) (hq : 0 < q) (P Q : V3) {k : Space → ℝ} (m : Measurable k) (k0 : ∀ x, 0 ≤ k x)
    (h : HI (fun x => G (p * q / (p + q)) (P - Q) x * k x) c) : HI (fun x : Space × Space => G p P x.1 * G q Q x.2 * k (x.1 - x.2)) (m0 (p + q) * c) := by
  have A (z : Space) : HI (fun y => G p P (z + y) * G q Q y * k z) (m0 (p + q) * (G (p * q / (p + q)) (P - Q) z * k z)) := by
    refine ((gm0 (add_pos hp hq) (mid p q (P - z.ofLp) Q)).mul (G (p * q / (p + q)) (P - Q) z * k z)).cg (fun y => ?_) (by ring)
    --> y : Space
    --> ⊢ G p P (z + y) * G q Q y * k z = G (p * q / (p + q)) (P - Q) z * k z * G (p + q) (mid p q (P - z.ofLp) Q) y
    rw [mul_right_comm _ (k z)]; congr 1
    --> ⊢ G p P (z + y) * G q Q y = G (p * q / (p + q)) (P - Q) z * G (p + q) (mid p q (P - z.ofLp) Q) y
    simp only [G, ← exp_add, d2e, mid]; congr 1; simp; field_simp; ring
  have I : Integrable fun x : Space × Space => G p P (x.1 + x.2) * G q Q x.2 * k x.1 := by
    refine (integrable_prod_iff (Measurable.aestronglyMeasurable (by fun_prop))).2 ⟨.of_forall fun z => (A z).i, ?_⟩
    --> ⊢ Integrable (fun x => ∫ (y : Space), ‖G p P ((x, y).1 + (x, y).2) * G q Q (x, y).2 * k (x, y).1‖) volume
    exact ((h.mul _).f fun z => ((A z).f fun y => norm_of_nonneg (mul_nonneg (mul_pos (Gp ..) (Gp ..)).le (k0 _))).e).i
  exact ((hi I).mp (measurePreserving_sub_prod volume volume)).cg (by simp) (((h.mul _).f fun z => (A z).e).e.symm.trans (hi I).fub.e)

def ek (k : Fin 3) : Space := EuclideanSpace.single k 1
def LD (k : Fin 3) (f g : Space → ℝ) := ∀ x, HasDerivAt (fun t : ℝ => f (x + t • ek k)) (g x) 0
lemma LD.mul {k f g u v} (h : LD k f g) (l : LD k u v) : LD k (fun x => f x * u x) fun x => g x * u x + f x * v x :=
  fun x => ((h x).mul (l x)).congr_deriv (by simp)
lemma LD.z {k f g} (h : LD k f g) (i : Integrable f) (j : Integrable g) : HI g 0 := …  -- left out, as it's much like another proof
lemma LDx (k l) (c : ℝ) : LD k (fun x => x l - c) fun _ => ek k l := fun x =>
  ((hasDerivAt_mul_const _).const_add (x l)).sub_const c
lemma LDd (k A) : LD k (fun x => d2 x A) fun x => 2 * (x k - A k) := fun x =>
  (HasDerivAt.fun_sum fun l _ => (LDx k l (A l) x).pow 2).congr_deriv (by simp [ek])
lemma LDG (k a A) : LD k (G a A) fun x => -2 * a * ((x k - A k) * G a A x) := fun x =>
  ((LDd k A x).const_mul a).neg.exp.congr_deriv (by simp [G]; /-> ⊢ rexp (-(a * d2 x.ofLp A)) * (a * (2 * (x.ofLp k - A k))) = 2 * a * ((x.ofLp k - A k) * rexp (-(a * d2 x.ofLp A))) -/ ring)
abbrev W := H Space × (Fin 3 → H Space)
def DW : Submodule ℝ W where
  carrier := {u | ∀ k, LD k u.1 (u.2 k)}
  zero_mem' := fun _ _ => hasDerivAt_const _ (0:ℝ)
  add_mem' := fun a b k x => (a k x).add (b k x)
  smul_mem' := fun c _ a k x => (a k x).const_mul c
def KE (u v : W) := ∑ k, ip (u.2 k) (v.2 k)
lemma hKE (u v : W) : HI (fun x => ∑ k, u.2 k x * v.2 k x) (KE u v) := HI.sum _ fun _ _ => hip _ _
def mb (f : H Space) {g : Space → ℝ} (c : Continuous g) (b : ∃ C, ∀ x, ‖g x‖ ≤ C) : H Space := mk _ (f.bm c b)
@[simp] lemma mb_a (f : H Space) {g : Space → ℝ} (c : Continuous g) (b x) : mb f c b x = g x * f x := rfl
lemma hardy0 {u : W} (h : u ∈ DW) (A : V3) {e : ℝ} (he : 0 < e) : ∃ c ≤ 4 * KE u u, HI (fun x : Space => (d2 x A + e)⁻¹ * (u.1 x * u.1 x)) c := by
  have s (x : Space) : 0 < d2 x A + e := by linarith [d20 x A]
  have I {f : Space → ℝ} (i : Integrable f) : Integrable fun x : Space => (d2 x A + e)⁻¹ * f x :=
    i.bdd_mul (c := e⁻¹) (Measurable.aestronglyMeasurable (by fun_prop)) (.of_forall fun x => by rw [norm_inv, norm_of_nonneg (s x).le]; gcongr; /-> f : Space → ℝ;  i : Integrable f volume;  x : Space  ⊢ e ≤ d2 x.ofLp A + e -/ linarith [d20 x A])
  have J k {f : Space → ℝ} (i : Integrable f) : Integrable fun x : Space => (x k - A k) / (d2 x A + e) * f x :=
    i.bdd_mul (c := 1 + e⁻¹) (Measurable.aestronglyMeasurable (by fun_prop)) (.of_forall fun x => by
      --> k : Fin 3;  f : Space → ℝ;  i : Integrable f volume;  x : Space
      --> ⊢ ‖(x.ofLp k - A k) / (d2 x.ofLp A + e)‖ ≤ 1 + e⁻¹
      rw [norm_div, norm_of_nonneg (s x).le, div_le_iff₀ (s x), norm_eq_abs]
      --> ⊢ |x.ofLp k - A k| ≤ (1 + e⁻¹) * (d2 x.ofLp A + e)
      nlinarith [d2k x A k, sq_abs (x k - A k), sq_nonneg (|x k - A k| - 1), abs_nonneg (x k - A k), inv_mul_cancel₀ he.ne', mul_nonneg (inv_pos.2 he).le (d20 x A)])
  have i := (hip u.1 u.1).i
  --> i : Integrable (fun x => u.1 x * u.1 x) volume
  have D k := LD.z (k := k) (fun x => (((LDx k k (A k) x).fun_div ((LDd k A x).add_const e) (s _).ne').fun_mul ((h k).mul (h k) x)).congr_deriv (by
    --> k : Fin 3;  x : Space  ⊢ (long)
    have := s x; simp [ek]; field_simp; ring)) (J k i) ((hi (I i)).add (((hi (J k (hip u.1 (u.2 k)).i)).sub (hi (J k (J k i)))).mul 2)).i
  --> D : ∀ (k : Fin 3), HI (fun x => (d2 x.ofLp A + e)⁻¹ * (u.1 x * u.1 x) + 2 * ((x.ofLp k - A k) / (d2 x.ofLp A + e) * (u.1 x * (u.2 k) x) - (x.ofLp k - A k) / (d2 x.ofLp A + e) * ((x.ofLp k - A k) / (d2 x.ofLp A + e) * (u.1 x * u.1 x)))) 0
  refine ⟨_, ((hi (I i)).le (((hKE u u).mul 4).add ((HI.sum univ fun k _ => D k).mul 2)) fun x => ?_).trans (by simp), hi (I i)⟩
  --> x : Space
  --> ⊢ … ≤ 4 * ∑ k, (u.2 k) x * (u.2 k) x + 2 * ∑ i, ((d2 x.ofLp A + e)⁻¹ * (u.1 x * u.1 x) + 2 * ((x.ofLp i - A i) / (d2 x.ofLp A + e) * (u.1 x * (u.2 i) x) - (x.ofLp i - A i) / (d2 x.ofLp A + e) * ((x.ofLp i - A i) / (d2 x.ofLp A + e) * (u.1 x * u.1 x))))
  have := sum_nonneg (s := univ) fun k _ => sq_nonneg (2 * u.2 k x + (x k - A k) / (d2 x A + e) * u.1 x)
  --> this : 0 ≤ ∑ i, (2 * (u.2 i) x + (x.ofLp i - A i) / (d2 x.ofLp A + e) * u.1 x) ^ 2
  have q : d2 x A * (u.1 x / (d2 x A + e)) ^ 2 ≤ (d2 x A + e)⁻¹ * (u.1 x * u.1 x) := by
    have := s x; field_simp; /-> this : 0 < d2 x.ofLp A + e  ⊢ d2 x.ofLp A * u.1 x ^ 2 ≤ u.1 x ^ 2 * (d2 x.ofLp A + e) -/ nlinarith [sq_nonneg (u.1 x)]
  generalize d2 x A + e = S at *
  --> S : ℝ;  this : 0 ≤ ∑ i, (2 * (u.2 i) x + (x.ofLp i - A i) / S * u.1 x) ^ 2
  --> q : d2 x.ofLp A * (u.1 x / S) ^ 2 ≤ S⁻¹ * (u.1 x * u.1 x)
  --> ⊢ S⁻¹ * (u.1 x * u.1 x) ≤ 4 * ∑ k, (u.2 k) x * (u.2 k) x + 2 * ∑ i, (S⁻¹ * (u.1 x * u.1 x) + 2 * ((x.ofLp i - A i) / S * (u.1 x * (u.2 i) x) - (x.ofLp i - A i) / S * ((x.ofLp i - A i) / S * (u.1 x * u.1 x))))
  simp only [Fin.sum_univ_three, d2e] at *; linear_combination this + 5 * q
lemma hardy {u : W} (h : u ∈ DW) (A : Space) : ∃ c ≤ 4 * KE u u, HI (fun x : Space => (d2 x A)⁻¹ * (u.1 x * u.1 x)) c := by
  choose c l I using fun n : ℕ => hardy0 h A (e := 1 / (n + 1)) (by positivity)
  --> c : ℕ → ℝ;  l : ∀ (n : ℕ), c n ≤ 4 * KE u u
  --> I : ∀ (n : ℕ), HI (fun x => (d2 x.ofLp A.ofLp + 1 / (↑n + 1))⁻¹ * (u.1 x * u.1 x)) (c n)
  have p (x : Space) : 0 ≤ (d2 x A)⁻¹ * (u.1 x * u.1 x) := mul_nonneg (inv_nonneg.2 (d20 _ _)) (mul_self_nonneg _)
  have m : AEStronglyMeasurable fun x : Space => (d2 x A)⁻¹ * (u.1 x * u.1 x) := Measurable.aestronglyMeasurable (by fun_prop)
  have L : ∫⁻ x : Space, .ofReal ((d2 x A)⁻¹ * (u.1 x * u.1 x)) ≤ .ofReal (4 * KE u u) := by
    refine le_trans (lintegral_mono_ae ?_) ((lintegral_liminf_le' (u := atTop) fun n => (I n).i.aemeasurable.ennreal_ofReal).trans (liminf_le_of_frequently_le' (.of_forall fun n => ?_)))
    --> ⊢ ∀ᵐ (a : Space), ENNReal.ofReal ((d2 a.ofLp A.ofLp)⁻¹ * (u.1 a * u.1 a)) ≤ liminf (fun i => ENNReal.ofReal ((d2 a.ofLp A.ofLp + 1 / (↑i + 1))⁻¹ * (u.1 a * u.1 a))) atTop
    · filter_upwards [volume.ae_ne A] with x hx
      --> x : Space;  hx : x ≠ A
      --> ⊢ ENNReal.ofReal ((d2 x.ofLp A.ofLp)⁻¹ * (u.1 x * u.1 x)) ≤ liminf (fun i => ENNReal.ofReal ((d2 x.ofLp A.ofLp + 1 / (↑i + 1))⁻¹ * (u.1 x * u.1 x))) atTop
      refine (ENNReal.tendsto_ofReal (((Tendsto.inv₀ ?_ ?_)).mul_const _)).liminf_eq.ge
      --> ⊢ Tendsto (fun i => d2 x.ofLp A.ofLp + 1 / (↑i + 1)) atTop (𝓝 (d2 x.ofLp A.ofLp))
      · simpa using tendsto_one_div_add_atTop_nhds_zero_nat.const_add (d2 x A)
      --> ⊢ d2 x.ofLp A.ofLp ≠ 0
      · simpa [← d2n, sub_eq_zero]
    --> n : ℕ
    --> ⊢ ∫⁻ (a : Space), ENNReal.ofReal ((d2 a.ofLp A.ofLp + 1 / (↑n + 1))⁻¹ * (u.1 a * u.1 a)) ≤ ENNReal.ofReal (4 * KE u u)
    rw [← ofReal_integral_eq_lintegral_ofReal (I n).i (.of_forall fun x => mul_nonneg (by unfold d2; positivity) (mul_self_nonneg _)), (I n).e]
    --> ⊢ ENNReal.ofReal (c n) ≤ ENNReal.ofReal (4 * KE u u)
    exact ENNReal.ofReal_le_ofReal (l n)
  refine ⟨_, ?_, hi ⟨m, (hasFiniteIntegral_iff_ofReal (.of_forall p)).2 (L.trans_lt ENNReal.ofReal_lt_top)⟩⟩
  --> ⊢ ∫ (x : Space), (d2 x.ofLp A.ofLp)⁻¹ * (u.1 x * u.1 x) ≤ 4 * KE u u
  rw [integral_eq_lintegral_of_nonneg_ae (.of_forall p) m]
  --> ⊢ (∫⁻ (a : Space), ENNReal.ofReal ((d2 a.ofLp A.ofLp)⁻¹ * (u.1 a * u.1 a)) ∂volume).toReal ≤ 4 * KE u u
  exact ENNReal.toReal_le_of_le_ofReal (mul_nonneg (by norm_num) (sum_nonneg fun _ _ => ip0 _)) L
lemma bmul {α} {f g : α → ℝ} (a : ∃ C, ∀ x, ‖f x‖ ≤ C) (b : ∃ C, ∀ x, ‖g x‖ ≤ C) : ∃ C, ∀ x, ‖f x * g x‖ ≤ C :=
  let ⟨_, a⟩ := a; let ⟨_, b⟩ := b; ⟨_, fun x => norm_mul_le_of_le (a x) (b x)⟩
lemma poin1 {a c K : ℝ} (e : H ℝ) (he : ip e e = 1) (ee : ∀ x, e x = K * rexp (-(a / 2 * (x - c) ^ 2))) (ha : 0 < a) {u v : ℝ → ℝ} (d : ∀ x, HasDerivAt u (v x) x) (cv : Continuous v)
    (bu : ∃ C, ∀ x, ‖u x‖ ≤ C) (bv : ∃ C, ∀ x, ‖v x‖ ≤ C) :
    2 * a * ((∫ x, u x * e x * (u x * e x)) - (∫ x, e x * (u x * e x)) ^ 2) ≤ ∫ x, v x * e x * (v x * e x) := by
  have cu : Continuous u := continuous_iff_continuousAt.2 fun x => (d x).continuousAt
  have cs : Continuous (dslope u c) := continuousOn_univ.1 ((continuousOn_dslope univ_mem).2 ⟨cu.continuousOn, (d c).differentiableAt⟩)
  have es x : (x - c) * dslope u c x = u x - u c := sub_smul_dslope u c x
  have sc : dslope u c c = v c := by simp [(d c).deriv]
  have bs : ∃ C, ∀ x, ‖dslope u c x‖ ≤ C := bv.imp fun C h x => by
    --> C : ℝ;  h : ∀ (x : ℝ), ‖v x‖ ≤ C;  x : ℝ  ⊢ ‖dslope u c x‖ ≤ C
    by_cases n : x = c; rw [n, sc]; /-> n : x = c  ⊢ ‖v c‖ ≤ C -/ exact h c
    --> n : ¬x = c
    have := convex_univ.norm_image_sub_le_of_norm_hasDerivWithin_le (fun x _ => (d x).hasDerivWithinAt) (fun x _ => h x) (Set.mem_univ c) (Set.mem_univ x)
    --> this : ‖u x - u c‖ ≤ C * ‖x - c‖
    rw [← es, norm_mul, mul_comm] at this
    --> this : ‖dslope u c x‖ * ‖x - c‖ ≤ C * ‖x - c‖
    exact le_of_mul_le_mul_right this (by simpa [sub_eq_zero])
  generalize dslope u c = s at *
  --> s : ℝ → ℝ;  cs : Continuous s;  es : ∀ (x : ℝ), (x - c) * s x = u x - u c;  sc : s c = v c
  --> bs : ∃ C, ∀ (x : ℝ), ‖s x‖ ≤ C
  have D x : HasDerivAt (fun x => (u x - u c) * s x) (2 * s x * v x - s x ^ 2) x := by
    by_cases n : x = c
    --> n : x = c
    · rw [n, hasDerivAt_iff_tendsto_slope, ← sc, show 2 * s c * s c - s c ^ 2 = s c ^ 2 by ring]
      --> ⊢ Tendsto (slope (fun x => (u x - u c) * s x) c) (𝓝[≠] c) (𝓝 (s c ^ 2))
      refine (((cs.tendsto c).pow 2).mono_left nhdsWithin_le_nhds).congr' (eventually_nhdsWithin_of_forall fun y h => ?_)
      --> y : ℝ;  h : y ∈ {c}ᶜ  ⊢ s y ^ 2 = slope (fun x => (u x - u c) * s x) c y
      have := sub_ne_zero.2 h; simp only [slope_def_field, ← es]; field_simp; /-> this : y - c ≠ 0  ⊢ s y ^ 2 * (y - c) = s y ^ 2 * (y - c) - c * (1 - 1) * s c ^ 2 -/ ring
    --> n : ¬x = c
    have n := sub_ne_zero.2 n
    --> n : x - c ≠ 0
    refine (((((d x).sub_const (u c)).fun_pow 2).fun_div ((hasDerivAt_id' x).sub_const c) n).congr_deriv ?_).congr_of_eventuallyEq (.of_forall fun y => ?_)
    --> ⊢ (↑2 * (u x - u c) ^ (2 - 1) * v x * (x - c) - (u x - u c) ^ 2 * 1) / (x - c) ^ 2 = 2 * s x * v x - s x ^ 2
    · simp only [← es]; norm_num; /-> ⊢ (2 * ((x - c) * s x) * v x * (x - c) - ((x - c) * s x) ^ 2) / (x - c) ^ 2 = 2 * s x * v x - s x ^ 2 -/ field_simp
    --> y : ℝ  ⊢ (fun x => (u x - u c) * s x) y = (fun y => (u y - u c) ^ 2 / (y - c)) y
    · simp only [← es]; by_cases h : y - c = 0; simp [h]; /-> h : ¬y - c = 0  ⊢ (y - c) * s y * s y = ((y - c) * s y) ^ 2 / (y - c) -/ field_simp
  have De x : HasDerivAt e (-a * (x - c) * e x) x := by
    rw [funext ee]; /-> ⊢ HasDerivAt (fun x => K * rexp (-(a / 2 * (x - c) ^ 2))) (-a * (x - c) * (fun x => K * rexp (-(a / 2 * (x - c) ^ 2))) x) x -/ exact (((((hasDerivAt_id' x).sub_const c).pow 2).const_mul (a / 2)).neg.exp.const_mul K).congr_deriv (by simp; /-> ⊢ K * (rexp (-(a / 2 * (x - c) ^ 2)) * (a / 2 * (2 * (x - c)))) = a * (x - c) * (K * rexp (-(a / 2 * (x - c) ^ 2))) -/ ring)
  let U := mk _ (e.bm cu bu); let V := mk _ (e.bm cv bv); let S := mk _ (e.bm cs bs)
  have I := (hip S ((2:ℝ) • V - S)).sub ((hip (U - u c • e) (U - u c • e)).mul (2 * a))
  --> I : HI (fun x => S x * (2 • V - S) x - 2 * a * ((U - u c • e) x * (U - u c • e) x)) ((ip S) (2 • V - S) - 2 * a * (ip (U - u c • e)) (U - u c • e))
  have := integral_eq_zero_of_hasDerivAt_of_integrable (fun x => ((D x).fun_mul ((De x).fun_mul (De x))).congr_deriv (by
    --> x : ℝ
    --> ⊢ (2 * s x * v x - s x ^ 2) * (e x * e x) + (u x - u c) * s x * (-a * (x - c) * e x * e x + e x * (-a * (x - c) * e x)) = S x * (2 • V - S) x - 2 * a * ((U - u c • e) x * (U - u c • e) x)
    simp [U, V, S]; linear_combination (-2 * a * e x ^ 2 * (u x - u c)) * es x)) I.i ((hip S (U - u c • e)).f fun x => by simp [U, S]; ring).i
  --> this : ∫ (x : ℝ), S x * (2 • V - S) x - 2 * a * ((U - u c • e) x * (U - u c • e) x) = 0
  rw [I.e] at this
  --> this : (ip S) (2 • V - S) - 2 * a * (ip (U - u c • e)) (U - u c • e) = 0
  change 2 * a * (ip U U - ip e U ^ 2) ≤ ip V V
  have k := ip0 (V - S)
  --> k : 0 ≤ (ip (V - S)) (V - S)
  simp [he, ipc U e, ipc V S] at this k
  --> this : 2 * (ip S) V - (ip S) S - 2 * a * ((ip U) U - u c * (ip e) U - u c * ((ip e) U - u c)) = 0
  --> k : (ip S) V ≤ (ip V) V - (ip S) V + (ip S) S
  nlinarith [mul_nonneg ha.le (sq_nonneg (u c - ip e U))]
lemma poin {u : W} (h : u ∈ DW) {a} (ha : 0 < a) (A : V3) :
    2 * a * ((∫ x, G a A x * (u.1 x * u.1 x)) - ip (gH ha A) u.1 ^ 2 / m0 a) ≤ ∑ k, ∫ x, G a A x * (u.2 k x * u.2 k x) := by
  obtain ⟨K, hK⟩ : ∃ K : ℝ, K ^ 2 * √(π / a) = 1 := ⟨√(√(π / a))⁻¹, by rw [sq_sqrt (by positivity)]; /-> ⊢ (√(π / a))⁻¹ * √(π / a) = 1 -/ field_simp⟩
  have g {p} (hp : 0 < p) (c : ℝ) : HI (fun x => rexp (-(p * (x - c) ^ 2))) √(π / p) := by simpa using g1d hp c 0 0 0 1 0 1
  obtain ⟨e, ee⟩ : ∃ e : Fin 3 → H ℝ, ∀ k x, e k x = K * rexp (-(a / 2 * (x - A k) ^ 2)) :=
    ⟨fun k => K • mk _ ⟨by fun_prop, (g (half_pos ha) (A k)).i, 1, fun x => by simp; positivity⟩, fun _ _ => rfl⟩
  have e2 k x : e k x * e k x = K ^ 2 * rexp (-(a * (x - A k) ^ 2)) := by rw [ee, mul_mul_mul_comm, ← exp_add]; /-> ⊢ K * K * rexp (-(a / 2 * (x - A k) ^ 2) + -(a / 2 * (x - A k) ^ 2)) = K ^ 2 * rexp (-(a * (x - A k) ^ 2)) -/ ring_nf
  have he k : ip (e k) (e k) = 1 := (((g ha _).mul _).f (e2 k)).e.trans hK
  obtain ⟨w, hw⟩ : ∃ w : H V3, ∀ x, w x = ∏ k, e k (x k) := ⟨mk _ ⟨by fun_prop, (HI.pi fun k => hi (e k).i).i, by
    --> ⊢ ∃ C, ∀ (x : V3), ‖∏ i, (e i) (x i)‖ ≤ C
    simp only [Fin.prod_univ_three]; exact bmul (bmul ((e 0).b.imp fun _ h _ => h _) ((e 1).b.imp fun _ h _ => h _)) ((e 2).b.imp fun _ h _ => h _)⟩, fun _ => rfl⟩
  obtain ⟨L, hL⟩ : ∃ L : H Space → H V3, ∀ f x, L f x = f (WithLp.toLp 2 x) * w x :=
    ⟨fun f => mk _ (w.bm (g := fun x => f (WithLp.toLp 2 x)) (by fun_prop) (f.b.imp fun _ h _ => h _)), fun _ _ => rfl⟩
  have w2 (x : Space) : w x * w x = K ^ 6 * G a A x := by simp only [hw, ← prod_mul_distrib, e2]; simp only [Gpr, Fin.prod_univ_three]; /-> ⊢ K ^ 2 * rexp (-(a * (x.ofLp 0 - A 0) ^ 2)) * (K ^ 2 * rexp (-(a * (x.ofLp 1 - A 1) ^ 2))) * (K ^ 2 * rexp (-(a * (x.ofLp 2 - A 2) ^ 2))) = K ^ 6 * (rexp (-(a * (x.ofLp 0 - A 0) ^ 2)) * rexp (-(a * (x.ofLp 1 - A 1) ^ 2)) * rexp (-(a * (x.ofLp 2 - A 2) ^ 2))) -/ ring
  have ww : ip w w = 1 := ((HI.pi fun k => hip (e k) (e k)).cg (by simp [hw, prod_mul_distrib]) (by simp [he])).e
  have LL f : ip (L f) (L f) = K ^ 6 * ∫ x, G a A x * (f x * f x) := by
    rw [← integral_const_mul]; /-> ⊢ (ip (L f)) (L f) = ∫ (a_1 : Space), K ^ 6 * (G a A a_1 * (f a_1 * f a_1)) -/ exact ((hip _ _).sp.f fun x => by simp only [hL, WithLp.toLp_ofLp]; grind).e.symm
  have wL : ip w (L u.1) = K ^ 6 * ip (gH ha A) u.1 := by
    rw [ip_def _ u.1, ← integral_const_mul]; /-> ⊢ (ip w) (L u.1) = ∫ (a_1 : Space), K ^ 6 * ((gH ha A) a_1 * u.1 a_1) -/ exact ((hip _ _).sp.f fun x => by simp only [hL, WithLp.toLp_ofLp, gH_a]; grind).e.symm
  have Km : K ^ 6 * m0 a = 1 := by rw [← ww]; /-> ⊢ K ^ 6 * m0 a = (ip w) w -/ exact (((gm0 ha A).mul _).f w2).e.symm.trans (hip w w).sp.e
  have B k : 2 * a * (ip (L u.1) (L u.1) - ip (E k (e k) (e k) (L u.1)) (E k (e k) (e k) (L u.1))) ≤ ip (L (u.2 k)) (L (u.2 k)) := by
    refine ((((hip _ _).lift k _ (he k)).sub (hip _ _)).mul _).le ((hip _ _).lift k _ (he k)) fun x => ?_
    --> x : Fin 3 → ℝ
    --> ⊢ 2 * a * ((∫ (y : ℝ), (L u.1) (update x k y) * (L u.1) (update x k y) * ((e k) (x k) * (e k) (x k))) - ((((E k) (e k)) (e k)) (L u.1)) x * ((((E k) (e k)) (e k)) (L u.1)) x) ≤ ∫ (y : ℝ), (L (u.2 k)) (update x k y) * (L (u.2 k)) (update x k y) * ((e k) (x k) * (e k) (x k))
    obtain ⟨r, hr⟩ : ∃ r, ∀ y, w (update x k y) = r * e k y := ⟨∏ l ∈ univ.erase k, e l (x l), fun y => by
      --> y : ℝ  ⊢ w (update x k y) = (∏ l ∈ univ.erase k, (e l) (x l)) * (e k) y
      rw [hw, ← prod_erase_mul _ _ (mem_univ k), update_self]; congr 1; /-> ⊢ ∏ x_1 ∈ univ.erase k, (e x_1) (update x k y x_1) = ∏ l ∈ univ.erase k, (e l) (x l) -/ exact prod_congr rfl fun l h => by rw [update_of_ne (ne_of_mem_erase h)]⟩
    have := poin1 (e k) (he k) (ee k) ha (u := fun y => u.1 (WithLp.toLp 2 (update x k y)) * r) (v := fun y => u.2 k (WithLp.toLp 2 (update x k y)) * r)
      (fun y => by
        --> y : ℝ
        --> ⊢ HasDerivAt (fun y => u.1 (WithLp.toLp 2 (update x k y)) * r) ((u.2 k) (WithLp.toLp 2 (update x k y)) * r) y
        refine .mul_const ?_ r
        --> ⊢ HasDerivAt (fun y => u.1 (WithLp.toLp 2 (update x k y))) ((u.2 k) (WithLp.toLp 2 (update x k y))) y
        refine (HasDerivAt.comp_sub_const y y (by rw [sub_self]; exact h k (WithLp.toLp 2 (update x k y)))).congr_of_eventuallyEq (.of_forall fun z => ?_)
        --> z : ℝ  ⊢ … z = (fun x_1 => u.1 (WithLp.toLp 2 (update x k y) + (x_1 - y) • ek k)) z
        beta_reduce; congr 1; ext l; by_cases n : l = k <;> simp [ek, n]) (by fun_prop)
      (bmul (u.1.b.imp fun _ h _ => h _) ⟨_, fun _ => le_rfl⟩) (bmul ((u.2 k).b.imp fun _ h _ => h _) ⟨_, fun _ => le_rfl⟩)
    --> this : 2 * a * ((∫ (x_1 : ℝ), u.1 (WithLp.toLp 2 (update x k x_1)) * r * (e k) x_1 * (u.1 (WithLp.toLp 2 (update x k x_1)) * r * (e k) x_1)) - (∫ (x_1 : ℝ), (e k) x_1 * (u.1 (WithLp.toLp 2 (update x k x_1)) * r * (e k) x_1)) ^ 2) ≤ ∫ (x_1 : ℝ), (u.2 k) (WithLp.toLp 2 (update x k x_1)) * r * (e k) x_1 * ((u.2 k) (WithLp.toLp 2 (update x k x_1)) * r * (e k) x_1)
    rw [integral_mul_const, integral_mul_const]; simp only [E_a, hL, hr, mul_assoc] at this ⊢
    --> this : 2 * (a * ((∫ (x_1 : ℝ), … * (r * ((e k) x_1 * (… * (r * (e k) x_1))))) - (∫ (x_1 : ℝ), (e k) x_1 * (… * (r * (e k) x_1))) ^ 2)) ≤ ∫ (x_1 : ℝ), … * (r * ((e k) x_1 * (… * (r * (e k) x_1))))
    --> ⊢ (long)
    nlinarith [mul_le_mul_of_nonneg_left this (mul_self_nonneg (e k (x k)))]
  have B0 := B 0; have B1 := B 1; have B2 := B 2; have Lu := LL u.1
  --> B0 : 2 * a * ((ip (L u.1)) (L u.1) - (ip ((((E 0) (e 0)) (e 0)) (L u.1))) ((((E 0) (e 0)) (e 0)) (L u.1))) ≤ (ip (L (u.2 0))) (L (u.2 0))
  --> B1 : 2 * a * ((ip (L u.1)) (L u.1) - (ip ((((E 1) (e 1)) (e 1)) (L u.1))) ((((E 1) (e 1)) (e 1)) (L u.1))) ≤ (ip (L (u.2 1))) (L (u.2 1))
  --> B2 : 2 * a * ((ip (L u.1)) (L u.1) - (ip ((((E 2) (e 2)) (e 2)) (L u.1))) ((((E 2) (e 2)) (e 2)) (L u.1))) ≤ (ip (L (u.2 2))) (L (u.2 2))
  --> Lu : (ip (L u.1)) (L u.1) = K ^ 6 * ∫ (x : Space), G a A x * (u.1 x * u.1 x)
  generalize L u.1 = f at *
  --> f : H V3;  wL : (ip w) f = K ^ 6 * (ip (gH ha A)) u.1
  --> B : ∀ (k : Fin 3), 2 * a * ((ip f) f - (ip ((((E k) (e k)) (e k)) f)) ((((E k) (e k)) (e k)) f)) ≤ (ip (L (u.2 k))) (L (u.2 k))
  --> B0 : 2 * a * ((ip f) f - (ip ((((E 0) (e 0)) (e 0)) f)) ((((E 0) (e 0)) (e 0)) f)) ≤ (ip (L (u.2 0))) (L (u.2 0))
  --> B1 : 2 * a * ((ip f) f - (ip ((((E 1) (e 1)) (e 1)) f)) ((((E 1) (e 1)) (e 1)) f)) ≤ (ip (L (u.2 1))) (L (u.2 1))
  --> B2 : 2 * a * ((ip f) f - (ip ((((E 2) (e 2)) (e 2)) f)) ((((E 2) (e 2)) (e 2)) f)) ≤ (ip (L (u.2 2))) (L (u.2 2))
  --> Lu : (ip f) f = K ^ 6 * ∫ (x : Space), G a A x * (u.1 x * u.1 x)
  obtain ⟨c, hc⟩ : ∃ c : ℝ, E 0 (e 0) (e 0) (E 1 (e 1) (e 1) (E 2 (e 2) (e 2) f)) = c • w := by
    refine ⟨∫ p, e 0 p * ∫ q, e 1 q * ∫ r, e 2 r * f ![p, q, r], H.ext fun x => ?_⟩
    --> x : Fin 3 → ℝ
    --> ⊢ ((((E 0) (e 0)) (e 0)) …) x = ((∫ (p : ℝ), (e 0) p * ∫ (q : ℝ), (e 1) q * ∫ (r : ℝ), (e 2) r * f ![p, q, r]) • w) x
    have (p q r : ℝ) : update (update (update x 0 p) 1 q) 2 r = ![p, q, r] := by ext k; /-> k : Fin 3  ⊢ update (update (update x 0 p) 1 q) 2 r k = ![p, q, r] k -/ fin_cases k <;> simp
    simp [E_a, this, hw, Fin.prod_univ_three, mul_left_comm _ (e 2 (x 2)), mul_left_comm (e 0 _) (e 1 (x 1)), integral_const_mul]; /-> ⊢ (e 2) (x 2) * ((e 1) (x 1) * ((e 0) (x 0) * ∫ (a : ℝ), (e 0) a * ∫ (a_1 : ℝ), (e 1) a_1 * ∫ (y : ℝ), (e 2) y * f ![a, a_1, y])) = … * ((e 0) (x 0) * (e 1) (x 1) * (e 2) (x 2)) -/ ring
  have pr k (g : H V3) : ip (E k (e k) (e k) g) (E k (e k) (e k) g) = ip g (E k (e k) (e k) g) := by simp [E_adj, EE, he]
  have ct k (g : H V3) : ip g (E k (e k) (e k) g) ≤ ip g g := by
    have := ip0 (g - E k (e k) (e k) g); simp [pr, ipc _ g] at this; /-> this : (ip g) ((((E k) (e k)) (e k)) g) ≤ (ip g) g -/ linarith [pr k g, ipc g (E k (e k) (e k) g)]
  have k1 := ct 1 (f - E 2 (e 2) (e 2) f)
  --> k1 : (ip (f - (((E 2) (e 2)) (e 2)) f)) ((((E 1) (e 1)) (e 1)) (f - (((E 2) (e 2)) (e 2)) f)) ≤ (ip (f - (((E 2) (e 2)) (e 2)) f)) (f - (((E 2) (e 2)) (e 2)) f)
  have k0 := ct 0 (f - E 1 (e 1) (e 1) (E 2 (e 2) (e 2) f))
  --> k0 : (ip (f - (((E 1) (e 1)) (e 1)) ((((E 2) (e 2)) (e 2)) f))) ((((E 0) (e 0)) (e 0)) (f - (((E 1) (e 1)) (e 1)) ((((E 2) (e 2)) (e 2)) f))) ≤ (ip (f - (((E 1) (e 1)) (e 1)) ((((E 2) (e 2)) (e 2)) f))) (f - (((E 1) (e 1)) (e 1)) ((((E 2) (e 2)) (e 2)) f))
  have k2 := ip0 (f - E 0 (e 0) (e 0) (E 1 (e 1) (e 1) (E 2 (e 2) (e 2) f)))
  --> k2 : 0 ≤ (ip (f - (((E 0) (e 0)) (e 0)) ((((E 1) (e 1)) (e 1)) ((((E 2) (e 2)) (e 2)) f)))) (f - (((E 0) (e 0)) (e 0)) ((((E 1) (e 1)) (e 1)) ((((E 2) (e 2)) (e 2)) f)))
  have k3 : ip f (E 0 (e 0) (e 0) (E 1 (e 1) (e 1) (E 2 (e 2) (e 2) f))) = c * ip w f := by simp [hc, ipc f]
  have k4 : ip (c • w) (c • w) = c * c := by simp [ww]
  rw [← hc] at k4
  --> k4 : (ip ((((E 0) (e 0)) (e 0)) ((((E 1) (e 1)) (e 1)) ((((E 2) (e 2)) (e 2)) f)))) ((((E 0) (e 0)) (e 0)) ((((E 1) (e 1)) (e 1)) ((((E 2) (e 2)) (e 2)) f))) = c * c
  simp only [map_sub, LinearMap.sub_apply, E_adj, EE, he, one_smul, E_comm _ _ _ _ _ (by decide : (2:Fin 3) ≠ 1), E_comm _ _ _ _ _ (by decide : (2:Fin 3) ≠ 0), E_comm _ _ _ _ _ (by decide : (1:Fin 3) ≠ 0)] at k0 k1 k4 B0 B1 B2
  --> k1 : (ip f) ((((E 1) (e 1)) (e 1)) f) - (ip f) ((((E 1) (e 1)) (e 1)) ((((E 2) (e 2)) (e 2)) f)) - ((ip f) ((((E 1) (e 1)) (e 1)) ((((E 2) (e 2)) (e 2)) f)) - (ip f) ((((E 1) (e 1)) (e 1)) ((((E 2) (e 2)) (e 2)) f))) ≤ (ip f) f - (ip f) ((((E 2) (e 2)) (e 2)) f) - ((ip f) ((((E 2) (e 2)) (e 2)) f) - (ip f) ((((E 2) (e 2)) (e 2)) f))
  --> k4 : (ip f) ((((E 0) (e 0)) (e 0)) ((((E 1) (e 1)) (e 1)) ((((E 2) (e 2)) (e 2)) f))) = c * c
  --> B0 : 2 * a * ((ip f) f - (ip f) ((((E 0) (e 0)) (e 0)) f)) ≤ (ip (L (u.2 0))) (L (u.2 0))
  --> B1 : 2 * a * ((ip f) f - (ip f) ((((E 1) (e 1)) (e 1)) f)) ≤ (ip (L (u.2 1))) (L (u.2 1))
  --> B2 : 2 * a * ((ip f) f - (ip f) ((((E 2) (e 2)) (e 2)) f)) ≤ (ip (L (u.2 2))) (L (u.2 2))
  have : 2 * a * (ip f f - ip w f ^ 2) ≤ ∑ k, ip (L (u.2 k)) (L (u.2 k)) := by
    rw [Fin.sum_univ_three]
    --> ⊢ 2 * a * ((ip f) f - (ip w) f ^ 2) ≤ (ip (L (u.2 0))) (L (u.2 0)) + (ip (L (u.2 1))) (L (u.2 1)) + (ip (L (u.2 2))) (L (u.2 2))
    linear_combination B0 + B1 + B2 + 2 * a * (k0 + k1 + sq_nonneg (c - ip w f)) - 2 * a * (k4 - 2 * k3)
  simp only [LL, Lu, wL, ← mul_sum] at this
  --> this : 2 * a * ((K ^ 6 * ∫ (x : Space), G a A x * (u.1 x * u.1 x)) - (K ^ 6 * (ip (gH ha A)) u.1) ^ 2) ≤ K ^ 6 * ∑ i, ∫ (x : Space), G a A x * ((u.2 i) x * (u.2 i) x)
  have mp : 0 < m0 a := by unfold m0; /-> ⊢ 0 < π / a * √(π / a) -/ positivity
  rw [eq_div_of_mul_eq mp.ne' Km] at this
  --> this : 2 * a * ((1 / m0 a * …) - (1 / m0 a * (ip (gH ha A)) u.1) ^ 2) ≤ 1 / m0 a * …
  refine le_of_mul_le_mul_left (a := 1 / m0 a) (le_trans (le_of_eq (by ring)) this) (by positivity)
section
variable {a : ℝ} (ha : 0 < a) (A : V3)
def gW : W := (gH ha A, fun k => (-2 * a) • mk _ (Gmem ha A (f := fun x => x k - A k) (by fun_prop) fun x => by
  --> ⊢ |x.ofLp k - A k| ≤ d2 x.ofLp A + 1
  nlinarith [d2k x A k, sq_abs (x k - A k), sq_nonneg (|x k - A k| - 1), abs_nonneg (x k - A k)]))
lemma gW_m : gW ha A ∈ DW := fun k => LDG k a A
def gL : H Space := (3 * a) • gH ha A - (2 * a ^ 2) • mk _ (Gmem ha A (d2c A) fun x => by simp [abs_of_nonneg (d20 _ _)])
lemma gL_a (x : Space) : gL ha A x = (-2 * a ^ 2 * d2 x A + 3 * a) * G a A x := by simp [gL]; /-> ⊢ 3 * a * G a A x - 2 * a ^ 2 * (d2 x.ofLp A * G a A x) = (-(2 * a ^ 2 * d2 x.ofLp A) + 3 * a) * G a A x -/ ring
lemma gKE {u : W} (h : u ∈ DW) : KE u (gW ha A) = 2 * ip u.1 (gL ha A) := by
  let q k := (-2 * a) • (gH ha A - (2 * a) • mk _ (Gmem ha A (f := fun x => (x k - A k) ^ 2) (by fun_prop) fun x => by rw [abs_sq]; /-> k : Fin 3;  x : Space  ⊢ (x.ofLp k - A k) ^ 2 ≤ d2 x.ofLp A + 1 -/ linarith [d2k x A k]))
  have D k : LD k ((gW ha A).2 k) (q k) := fun x => (((LDx k k (A k)).mul (LDG k a A) x).const_mul (-2 * a)).congr_deriv (by simp only [q, smul_a, sub_a, mk_a, gH_a, show ek k k = 1 by simp [ek]]; /-> k : Fin 3;  x : Space  ⊢ -2 * a * (1 * G a A x + (x.ofLp k - A k) * (-2 * a * ((x.ofLp k - A k) * G a A x))) = -2 * a * (G a A x - 2 * a * ((x.ofLp k - A k) ^ 2 * G a A x)) -/ ring)
  have := (HI.sum univ fun k _ => ((h k).mul (D k)).z (hip _ _).i ((hip _ _).add (hip _ _)).i).add ((hip u.1 (gL ha A)).mul 2)
  --> this : HI (fun x => ∑ i, ((u.2 i) x * ((gW ha A).2 i) x + u.1 x * (q i) x) + 2 * (u.1 x * (gL ha A) x)) (∑ i, 0 + 2 * (ip u.1) (gL ha A))
  rw [← (hKE _ _).e]; /-> ⊢ ∫ (x : Space), ∑ k, (u.2 k) x * ((gW ha A).2 k) x = 2 * (ip u.1) (gL ha A) -/ exact (this.cg (fun x => by simp only [Fin.sum_univ_three, gL_a, q, smul_a, sub_a, mk_a, gH_a, d2e]; ring) (by simp)).e
end
open Numerics
lemma dlt_e : dlt = dl := by ext; simp [dlt, dl]
lemma mz_e : mz = m0 := rfl
lemma sqr_e (x) : sqr x = x ^ 2 := (sq x).symm
lemma gap (i) : 0 < ga i := lt_max_of_lt_right (by norm_num)
lemma gap2 (i j) : 0 < ga i + ga j := add_pos (gap i) (gap j)
def gc (i : ℕ) : V3 := fun k => gx i k
def pC (i j : ℕ) : V3 := fun k => pc i j k
def nX (a : ℕ) : Space := WithLp.toLp 2 fun k => nx a k
def gg (i : ℕ) : H1 := gH (gap i) (gc i)
def gl (i : ℕ) : H1 := gL (gap i) (gc i)
def gw (i : ℕ) : W := gW (gap i) (gc i)
lemma f0_e (t) : f0 t = F0 t := by
  unfold f0; split_ifs with h
  --> h : t < 1234e-10  ⊢ boys 0 t = F0 t
  · simp [boys, F0]
  --> h : ¬t < 1234e-10  ⊢ HP * erf √t / √t = F0 t
  have h : 0 < t := by linarith
  have s := sqrt_pos.2 h
  --> s : 0 < √t
  have := intervalIntegral.integral_comp_mul_left (a := 0) (b := 1) (fun x => rexp (-x ^ 2)) s.ne'
  --> this : ∫ (x : ℝ) in 0..1, rexp (-(√t * x) ^ 2) = (√t)⁻¹ • ∫ (x : ℝ) in √t * 0..√t * 1, rexp (-x ^ 2)
  simp only [mul_pow, sq_sqrt h.le, mul_zero, mul_one, smul_eq_mul] at this
  --> this : ∫ (x : ℝ) in 0..1, rexp (-(t * x ^ 2)) = (√t)⁻¹ * ∫ (x : ℝ) in 0..√t, rexp (-x ^ 2)
  simp only [F0, neg_mul, this, HP, Numerics.erf]; field_simp
lemma ds_e (x y z j) : ds x y z j = d2 ![x, y, z] (gc j) := by simp [ds, d2e, gc, sqr_e]
lemma dn_e (x y z j) : dn x y z j = d2 ![x, y, z] (nX j) := by simp [dn, d2e, nX, sqr_e]
lemma v3 (f : ℕ → ℝ) : ![f 0, f 1, f 2] = fun k : Fin 3 => f k := by ext k; /-> k : Fin (Nat.succ 0).succ.succ  ⊢ ![f 0, f 1, f 2] k = f ↑k -/ fin_cases k <;> rfl
lemma pC_e (i j) : ![pc i j 0, pc i j 1, pc i j 2] = pC i j := v3 _
lemma gd_e (i j) : gd i j = d2 (gc i) (gc j) := by rw [gd, ds_e, v3]; /-> ⊢ d2 (fun k => gx i ↑k) (gc j) = d2 (gc i) (gc j) -/ rfl
lemma nn_e (i j) : nn i j = d2 (nX i) (nX j) := by rw [nn, dn_e, v3]; /-> ⊢ d2 (fun k => nx i ↑k) (nX j).ofLp = d2 (nX i).ofLp (nX j).ofLp -/ rfl
lemma gg2 (i j x) : gg i x * gg j x = pk i j * G (ga i + ga j) (pC i j) x := by rw [pk, gd_e]; /-> ⊢ (gg i) x * (gg j) x = rexp (-(ga i * ga j / (ga i + ga j) * d2 (gc i) (gc j))) * G (ga i + ga j) (pC i j) x -/ exact GG (gap i).le (gap j).le _ _ _
def lq (i : ℕ) (x : Space) := -2 * ga i ^ 2 * d2 x (gc i) + 3 * ga i
lemma gl_a (i x) : gl i x = lq i x * gg i x := gL_a ..
lemma hov (i j) : HI (fun x => gg i x * gg j x) (ov i j) := ((gm0 (gap2 i j) _).mul _).f (gg2 i j)
lemma ov_e (i j) : ov i j = ip (gg i) (gg j) := (hov i j).e.symm
lemma hkin (i j) : HI (fun x => gg i x * gl j x) (kin i j) :=
  ((gm1 (gap2 i j) (pC i j) (gc j) (-2 * ga j ^ 2) (3 * ga j)).mul (pk i j)).cg (fun x => by rw [gl_a, mul_left_comm, gg2, lq]; /-> ⊢ (-2 * ga j ^ 2 * d2 x.ofLp (gc j) + 3 * ga j) * (pk i j * G (ga i + ga j) (pC i j) x) = pk i j * ((-2 * ga j ^ 2 * d2 x.ofLp (gc j) + 3 * ga j) * G (ga i + ga j) (pC i j) x) -/ ring)
    (by simp only [kin, ov, lap, ds_e, pC_e, mz_e, sqr_e]; generalize ga i + ga j = p; /-> p : ℝ  ⊢ pk i j * m0 p * (3 * ga j - 2 * ga j ^ 2 * (1.5 / p + d2 (pC i j) (gc j))) = pk i j * (m0 p * (-2 * ga j ^ 2 * (3 / (2 * p) + d2 (pC i j) (gc j)) + 3 * ga j)) -/ ring)
def vp (x : Space) : ℝ := 0.06125 * d2 x (nX 4) - ∑ a ∈ range 4, zz a * ‖x - nX a‖⁻¹
lemma hvp (i j) : HI (fun x => vp x * (gg i x * gg j x)) (hg i j - kin i j) :=
  (((gm1 (gap2 i j) (pC i j) (nX 4) 0.06125 0).sub (HI.sum (range 4) fun a _ => (coul1 (gap2 i j) (pC i j) (nX a)).mul (zz a))).mul (pk i j)).cg
    (fun x => by simp only [gg2, vp, sum_range_succ, sum_range_zero]; ring)
    (by simp only [hg, ov, dn_e, pC_e, mz_e, f0_e, PI, sum_range_succ, sum_range_zero]; generalize ga i + ga j = p; /-> p : ℝ  ⊢ (long) -/ ring)
def ER (k : Space → ℝ) (a b c d : H1) (v : ℝ) := HI (fun x : Space × Space => a x.1 * b x.1 * (c x.2 * d x.2) * k (x.1 - x.2)) v
def erg (k : ℝ → ℝ → ℝ) (i j m n : ℕ) := pd i j 4 * pd m n 4 * k (pd i j 3 + pd m n 3) (sqr (pd i j 0 - pd m n 0) + sqr (pd i j 1 - pd m n 1) + sqr (pd i j 2 - pd m n 2))
lemma er_gen {k : Space → ℝ} (me : Measurable k) (k0 : ∀ x, 0 ≤ k x) {K : ℝ → ℝ → ℝ}
    (h : ∀ p, 0 < p → ∀ P, HI (fun x => G p P x * k x) (m0 p * K p⁻¹ (d2 P (0 : Space)))) (i j m n) : ER k (gg i) (gg j) (gg m) (gg n) (erg K i j m n) := by
  have hp := gap2 i j; have hq := gap2 m n
  --> hp : 0 < ga i + ga j;  hq : 0 < ga m + ga n
  refine ((conv hp hq (pC i j) (pC m n) me k0 (h _ (by positivity) _)).mul (pk i j * pk m n)).cg (fun x => by rw [gg2, gg2]; ring) ?_
  --> ⊢ erg K i j m n = pk i j * pk m n * (m0 (ga i + ga j + (ga m + ga n)) * (m0 ((ga i + ga j) * (ga m + ga n) / (ga i + ga j + (ga m + ga n))) * K ((ga i + ga j) * (ga m + ga n) / (ga i + ga j + (ga m + ga n)))⁻¹ (d2 (pC i j - pC m n) (WithLp.ofLp 0))))
  simp [erg, pd, ov, mz_e, sqr_e, d2e, pC]
  --> ⊢ pk i j * m0 (ga i + ga j) * (pk m n * m0 (ga m + ga n)) * K ((ga i + ga j)⁻¹ + (ga m + ga n)⁻¹) ((pc i j 0 - pc m n 0) ^ 2 + (pc i j 1 - pc m n 1) ^ 2 + (pc i j 2 - pc m n 2) ^ 2) = pk i j * pk m n * (m0 (ga i + ga j + (ga m + ga n)) * (… * K ((ga i + ga j + (ga m + ga n)) / ((ga i + ga j) * (ga m + ga n))) ((pc i j 0 - pc m n 0) ^ 2 + (pc i j 1 - pc m n 1) ^ 2 + (pc i j 2 - pc m n 2) ^ 2)))
  generalize ga i + ga j = p at *; generalize ga m + ga n = q at *
  --> p : ℝ;  hp : 0 < p;  q : ℝ;  hq : 0 < q
  --> ⊢ pk i j * m0 p * (pk m n * m0 q) * K (p⁻¹ + q⁻¹) … = pk i j * pk m n * (m0 (p + q) * (m0 (p * q / (p + q)) * K ((p + q) / (p * q)) …))
  have : m0 p * m0 q = m0 (p + q) * m0 (p * q / (p + q)) := by
    simp (disch := positivity) only [m0, sqrt_div, sqrt_mul]; /-> ⊢ π / p * (√π / √p) * (π / q * (√π / √q)) = π / (p + q) * (√π / √(p + q)) * (π / (p * q / (p + q)) * (√π / (√p * √q / √(p + q)))) -/ field_simp
  rw [show (p + q) / (p * q) = p⁻¹ + q⁻¹ by field_simp; ring]; /-> ⊢ … = pk i j * pk m n * (m0 (p + q) * (m0 (p * q / (p + q)) * K (p⁻¹ + q⁻¹) …)) -/ grind
def KU (x : Space) := ‖x‖⁻¹
def KL (x : Space) := ‖x‖
lemma ergU (i j m n) : ER KU (gg i) (gg j) (gg m) (gg n) (erg kU i j m n) :=
  er_gen measurable_norm.inv (fun x => inv_nonneg.2 (norm_nonneg _)) (fun p hp P => (coul1 hp P 0).cg (by simp) (by
    --> ⊢ m0 p * kU p⁻¹ (d2 P (WithLp.ofLp 0)) = 2 * π / p * F0 (p * d2 P (WithLp.ofLp 0))
    simp only [kU, m0, TP, f0_e, div_inv_eq_mul, sqrt_inv, sqrt_div pi_pos.le, mul_comm p]; field_simp)) i j m n
lemma ergL (i j m n) : ER KL (gg i) (gg j) (gg m) (gg n) (erg kL i j m n) :=
  er_gen measurable_norm norm_nonneg (fun p hp P => (coulr hp P 0).cg (by simp) (by
    --> ⊢ m0 p * kL p⁻¹ (d2 P (WithLp.ofLp 0)) = 2 * π / p * (((p * d2 P (WithLp.ofLp 0) + 1 / 2) * F0 (p * d2 P (WithLp.ofLp 0)) + rexp (-(p * d2 P (WithLp.ofLp 0))) / 2) / p)
    simp only [kL, m0, TP, f0_e, div_inv_eq_mul, sqrt_inv, sqrt_div pi_pos.le, mul_comm p]; field_simp; rw [sq_sqrt hp.le]; ring)) i j m n
lemma pd_s (i j k) : pd i j k = pd j i k := by simp only [pd, pc, ov_e, ipc (gg i), add_comm]
lemma erg_s (k i j m n) : erg k i j m n = erg k m n i j := by simp only [erg, sqr]; /-> ⊢ pd i j 4 * pd m n 4 * k (pd i j 3 + pd m n 3) ((pd i j 0 - pd m n 0) * (pd i j 0 - pd m n 0) + (pd i j 1 - pd m n 1) * (pd i j 1 - pd m n 1) + (pd i j 2 - pd m n 2) * (pd i j 2 - pd m n 2)) = pd m n 4 * pd i j 4 * k (pd m n 3 + pd i j 3) ((pd m n 0 - pd i j 0) * (pd m n 0 - pd i j 0) + (pd m n 1 - pd i j 1) * (pd m n 1 - pd i j 1) + (pd m n 2 - pd i j 2) * (pd m n 2 - pd i j 2)) -/ ring_nf
lemma erg_l (k i j m n) : erg k i j m n = erg k j i m n := by simp only [erg, pd_s i j]
lemma erg_r (k i j m n) : erg k i j m n = erg k i j n m := by simp only [erg, pd_s m n]
lemma mm {α} (f : ℕ → ℕ → α) (h : ∀ i j, f i j = f j i) (i j) : f (max i j) (min i j) = f i j := by
  rcases le_total i j with l | l <;> simp [l]; exact h _ _
@[simp] lemma lc_a {α} [MeasureSpace α] [TopologicalSpace α] (n c) (f : ℕ → H α) (x) : lc n c f x = ∑ i ∈ range n, c i * f i x := by simp [lc]
section
variable {k : Space → ℝ} {a b c : H1} {f : ℕ → H1} {v : ℕ → ℝ} {n : ℕ} (u : ℕ → ℝ)
lemma ER.l1 (h : ∀ i, ER k (f i) a b c (v i)) : ER k (lc n u f) a b c (∑ i ∈ range n, u i * v i) := (HI.sum _ fun i _ => (h i).mul (u i)).f fun x => by rw [lc_a]; /-> ⊢ (∑ i ∈ range n, u i * (f i) x.1) * a x.1 * (b x.2 * c x.2) * k (x.1 - x.2) = ∑ i ∈ range n, u i * ((f i) x.1 * a x.1 * (b x.2 * c x.2) * k (x.1 - x.2)) -/ dsum
lemma ER.l2 (h : ∀ i, ER k a (f i) b c (v i)) : ER k a (lc n u f) b c (∑ i ∈ range n, u i * v i) := (HI.sum _ fun i _ => (h i).mul (u i)).f fun x => by rw [lc_a]; /-> ⊢ (a x.1 * ∑ i ∈ range n, u i * (f i) x.1) * (b x.2 * c x.2) * k (x.1 - x.2) = ∑ i ∈ range n, u i * (a x.1 * (f i) x.1 * (b x.2 * c x.2) * k (x.1 - x.2)) -/ dsum
lemma ER.l3 (h : ∀ i, ER k a b (f i) c (v i)) : ER k a b (lc n u f) c (∑ i ∈ range n, u i * v i) := (HI.sum _ fun i _ => (h i).mul (u i)).f fun x => by rw [lc_a]; /-> ⊢ a x.1 * b x.1 * ((∑ i ∈ range n, u i * (f i) x.2) * c x.2) * k (x.1 - x.2) = ∑ i ∈ range n, u i * (a x.1 * b x.1 * ((f i) x.2 * c x.2) * k (x.1 - x.2)) -/ dsum
lemma ER.l4 (h : ∀ i, ER k a b c (f i) (v i)) : ER k a b c (lc n u f) (∑ i ∈ range n, u i * v i) := (HI.sum _ fun i _ => (h i).mul (u i)).f fun x => by rw [lc_a]; /-> ⊢ a x.1 * b x.1 * (c x.2 * ∑ i ∈ range n, u i * (f i) x.2) * k (x.1 - x.2) = ∑ i ∈ range n, u i * (a x.1 * b x.1 * (c x.2 * (f i) x.2) * k (x.1 - x.2)) -/ dsum
end
lemma S2c {M f g} (h : ∀ a < M, ∀ b < M, f a b = g a b) : S2 M f = S2 M g :=
  sum_congr rfl fun a x => sum_congr rfl fun b y => h a (mem_range.1 x) b (mem_range.1 y)
lemma S2s (M f) : S2 M f = S2 M fun a b => f b a := sum_comm
lemma tri_sum (n) (f : ℕ → ℕ → ℝ) : S2 n f = ∑ k ∈ range n, (∑ l ∈ range k, (f k l + f l k) + f k k) := by
  induction n with
  --> ⊢ S2 0 f = ∑ k ∈ range 0, (∑ l ∈ range k, (f k l + f l k) + f k k)
  | zero => rfl
  --> ih : S2 n f = ∑ k ∈ range n, (∑ l ∈ range k, (f k l + f l k) + f k k)
  --> ⊢ S2 (n + 1) f = ∑ k ∈ range (n + 1), (∑ l ∈ range k, (f k l + f l k) + f k k)
  | succ n ih => simp only [S2, sum_range_succ, sum_add_distrib] at *; /-> ih : ∑ a ∈ range n, ∑ b ∈ range n, f a b = ∑ x ∈ range n, ∑ x_1 ∈ range x, f x x_1 + ∑ x ∈ range n, ∑ x_1 ∈ range x, f x_1 x + ∑ x ∈ range n, f x x  ⊢ ∑ x ∈ range n, ∑ b ∈ range n, f x b + ∑ b ∈ range n, f n b + (∑ x ∈ range n, f x n + f n n) = ∑ x ∈ range n, ∑ x_1 ∈ range x, f x x_1 + ∑ b ∈ range n, f n b + (∑ x ∈ range n, ∑ x_1 ∈ range x, f x_1 x + ∑ x ∈ range n, f x n) + (∑ x ∈ range n, f x x + f n n) -/ linarith
def wt (x y : ℕ) : ℝ := if x < y then 1 else if x = y then 1 / 2 else 0
lemma wt_sum {m n} (h : m < n) (f : ℕ → ℝ) : ∑ k ∈ range n, wt k m * f k = ∑ k ∈ range m, f k + f m / 2 := by
  rw [← sum_subset (range_subset_range.2 (show m + 1 ≤ n from h)) (by intro x _ l; simp at l; simp [wt, l.not_gt, l.ne']), sum_range_succ]
  --> ⊢ ∑ x ∈ range m, wt x m * f x + wt m m * f m = ∑ k ∈ range m, f k + f m / 2
  congr 1; /-> ⊢ ∑ x ∈ range m, wt x m * f x = ∑ k ∈ range m, f k -/ exact sum_congr rfl fun k l => by simp [wt, mem_range.1 l]
  --> ⊢ wt m m * f m = f m / 2
  simp [wt]; /-> ⊢ 2⁻¹ * f m = f m / 2 -/ ring
def PI_ (n : ℕ) := ∀ a < n, ∀ b < n, pa (ix a b) = max a b ∧ pb (ix a b) = min a b
lemma PI_.mm {n a b} (h : PI_ n) (x : a < n) (y : b < n) {α} (f : ℕ → ℕ → α) (s : ∀ i j, f i j = f j i) : f (pa (ix a b)) (pb (ix a b)) = f a b := by
  rw [(h a x b y).1, (h a x b y).2, Z.mm f s]
lemma ix_s (a b) : ix a b = ix b a := by simp only [ix, max_comm, min_comm]
lemma lc_lc {V} [AddCommMonoid V] [Module ℝ V] (n m c) (d : ℕ → ℕ → ℝ) (f : ℕ → V) :
    lc n c (fun a => lc m (d a) f) = lc m (fun i => ∑ a ∈ range n, c a * d a i) f := by
  simp only [lc, smul_sum, sum_smul, mul_smul]; /-> ⊢ ∑ a ∈ range n, ∑ x ∈ range m, c a • d a x • f x = ∑ x ∈ range m, ∑ x_1 ∈ range n, c x_1 • d x_1 x • f x -/ exact sum_comm
lemma GS (M) (x u : ℕ → H1) (h : ∀ k < M, u k = x k - lc k (fun l => ip (x k) (u l) / ip (x l) (u l)) u) (p : ∀ k < M, 0 < ip (x k) (u k)) :
    ON M fun k => (√(ip (x k) (u k)))⁻¹ • u k := by
  have A : ∀ k < M, (∀ l < k, ip (u k) (u l) = 0) ∧ ip (u k) (u k) = ip (x k) (u k) := by
    intro k; induction k using Nat.strong_induction_on with | _ k ih => ?_
    --> k : ℕ;  ih : ∀ m < k, m < M → (∀ l < m, (ip (u m)) (u l) = 0) ∧ (ip (u m)) (u m) = (ip (x m)) (u m)
    --> ⊢ k < M → (∀ l < k, (ip (u k)) (u l) = 0) ∧ (ip (u k)) (u k) = (ip (x k)) (u k)
    intro hk
    --> hk : k < M
    have : ∀ l < k, ip (u k) (u l) = 0 := fun l hl => by
      --> l : ℕ;  hl : l < k  ⊢ (ip (u k)) (u l) = 0
      have I := ih l hl (by omega)
      --> I : (∀ l_1 < l, (ip (u l)) (u l_1) = 0) ∧ (ip (u l)) (u l) = (ip (x l)) (u l)
      rw [h k hk, map_sub, LinearMap.sub_apply, ipl, sum_eq_single_of_mem l (mem_range.2 hl), I.2, div_mul_cancel₀ _ (p l (by omega)).ne', sub_self]
      --> ⊢ ∀ b ∈ range k, b ≠ l → (ip (x k)) (u b) / (ip (x b)) (u b) * (ip (u b)) (u l) = 0
      intro b hb n; rw [mem_range] at hb; rcases n.lt_or_gt with n | n
      --> b : ℕ;  hb : b < k;  n✝ : b ≠ l;  n : b < l
      · rw [ipc (u b), I.1 b n, mul_zero]
      --> b : ℕ;  hb : b < k;  n✝ : b ≠ l;  n : l < b
      · rw [(ih b hb (by omega)).1 l n, mul_zero]
    refine ⟨this, ?_⟩
    --> ⊢ (ip (u k)) (u k) = (ip (x k)) (u k)
    nth_rw 2 [h k hk]; /-> ⊢ (ip (u k)) (x k - lc k (fun l => (ip (x k)) (u l) / (ip (x l)) (u l)) u) = (ip (x k)) (u k) -/ rw [map_sub, ipr, sum_eq_zero fun l hl => by rw [this l (mem_range.1 hl), mul_zero], sub_zero, ipc]
  intro a ha b hb; rw [mem_range] at ha hb
  --> a : ℕ;  ha : a < M;  b : ℕ;  hb : b < M
  --> ⊢ (ip ((fun k => (√((ip (x k)) (u k)))⁻¹ • u k) a)) ((fun k => (√((ip (x k)) (u k)))⁻¹ • u k) b) = if a = b then 1 else 0
  rcases lt_trichotomy a b with l | rfl | l
  --> l : a < b
  · simp [ipc (u a), (A b hb).1 a l, l.ne]
  --> hb : a < M  ⊢ … (… a) = if a = a then 1 else 0
  · have := p a ha; simp [(A a ha).2]; field_simp; /-> this : 0 < (ip (x a)) (u a)  ⊢ (ip (x a)) (u a) = √((ip (x a)) (u a)) ^ 2 -/ rw [sq_sqrt this.le]
  --> l : b < a
  · simp [(A a ha).1 b l, l.ne']
lemma _root_.Facts.f0 (F : Facts) : type_of% F.1 := F.1
lemma _root_.Facts.f1 (F : Facts) : type_of% F.2.1 := F.2.1
lemma _root_.Facts.f2 (F : Facts) : type_of% F.2.2.1 := F.2.2.1
lemma _root_.Facts.f3 (F : Facts) : type_of% F.2.2.2.1 := F.2.2.2.1
lemma _root_.Facts.f4 (F : Facts) : type_of% F.2.2.2.2.1 := F.2.2.2.2.1
lemma _root_.Facts.f5 (F : Facts) : type_of% F.2.2.2.2.2.1 := F.2.2.2.2.2.1
lemma _root_.Facts.f6 (F : Facts) : type_of% F.2.2.2.2.2.2.1 := F.2.2.2.2.2.2.1
lemma _root_.Facts.f7 (F : Facts) : type_of% F.2.2.2.2.2.2.2.1 := F.2.2.2.2.2.2.2.1

-- Left out here: 17 repetitive declarations (f8, f9, f10, …, f24).
def obU (k : ℕ) : H1 := lc nU (CU k) fun i => gg (bU i)
lemma onU (F : Facts) : ON mU obU := by
  let x a := lc nU (c0U a) fun i => gg (bU i)
  have s a b : s2U a b = ip (x a) (x b) := by simp only [x, ipl]; /-> ⊢ s2U a b = ∑ k ∈ range nU, c0U a k * (ip (gg (bU k))) (lc nU (c0U b) fun i => gg (bU i)) -/ simp only [ipr, s2U, s1U, s0U, ov_e]
  have e k l : ip (x k) (lc mU (gsU l) x) = ∑ b ∈ range mU, gsU l b * s2U k b := by simp only [ipr, s]
  have := GS mU x (fun k => lc mU (gsU k) x) (fun k h => by
    --> k : ℕ;  h : k < mU
    --> ⊢ lc mU (gsU k) x = x k - lc k (fun l => (ip (x k)) (lc mU (gsU l) x) / (ip (x l)) (lc mU (gsU l) x)) fun k => lc mU (gsU k) x
    rw [lc_lc k]; simp only [e]; unfold lc; rw [sum_congr rfl fun a _ => by rw [gsU]]
    --> ⊢ ∑ a ∈ range mU, (dlt k a - ∑ l ∈ range k, ((∑ b ∈ range mU, gsU l b * s2U k b) / ∑ b ∈ range mU, gsU l b * s2U l b) * gsU l a) • x a = x k - ∑ a ∈ range mU, (fun i => ∑ x ∈ range k, ((∑ b ∈ range mU, gsU x b * s2U k b) / ∑ b ∈ range mU, gsU x b * s2U x b) * gsU x i) a • x a
    simp [sub_smul, dlt, h]) (fun k h => by rw [e]; /-> k : ℕ;  h : k < mU  ⊢ 0 < ∑ b ∈ range mU, gsU k b * s2U k b -/ exact F.f1 k h)
  --> this : ON mU fun k => (√((ip (x k)) (lc mU (gsU k) x)))⁻¹ • lc mU (gsU k) x
  convert this with k
  --> k : ℕ  ⊢ obU k = (√((ip (x k)) (lc mU (gsU k) x)))⁻¹ • lc mU (gsU k) x
  rw [e]; simp only [x, lc_lc]; /-> ⊢ obU k = (√(∑ b ∈ range mU, gsU k b * s2U k b))⁻¹ • lc nU (fun i => ∑ a ∈ range mU, gsU k a * c0U a i) fun i => gg (bU i) -/ simp only [obU, lc, smul_sum, CU, nrU, smul_smul, div_eq_inv_mul]
lemma pnU (F : Facts) : PI_ nU := fun a x b y => F.f0 a (by omega) b (by omega)
lemma pmU (F : Facts) : PI_ mU := fun a x b y => F.f0 a (by omega) b (by omega)
lemma e0U_e (F : Facts) {i j k l} (a : i < nU) (b : j < nU) (c : k < nU) (d : l < nU) (h : max k l ≤ max i j) :
    e0U (ix i j) (ix k l) = erg kU (bU i) (bU j) (bU k) (bU l) := by
  rw [e0U, if_pos (by rwa [(pnU F i a j b).1, (pnU F k c l d).1])]
  --> ⊢ ptU (ix i j) 4 * ptU (ix k l) 4 * kU (ptU (ix i j) 3 + ptU (ix k l) 3) (sqr (ptU (ix i j) 0 - ptU (ix k l) 0) + sqr (ptU (ix i j) 1 - ptU (ix k l) 1) + sqr (ptU (ix i j) 2 - ptU (ix k l) 2)) = erg kU (bU i) (bU j) (bU k) (bU l)
  have e {i j} (a : i < nU) (b : j < nU) k : ptU (ix i j) k = pd (bU i) (bU j) k := (pnU F).mm a b (fun i j => pd (bU i) (bU j) k) fun _ _ => pd_s ..
  simp only [e a b, e c d, erg]
lemma e3U_e (F : Facts) {i j c d} (a : i < nU) (b : j < nU) (x : c < mU) (y : d < mU) :
    e3U (ix i j) (ix c d) = S2 nU fun k l => wt (max k l) (max i j) * (CU c k * CU d l * erg kU (bU i) (bU j) (bU k) (bU l)) := by
  refine ((pmU F).mm x y (fun c d => e2U (ix i j) c d + e2U (ix i j) d c) fun _ _ => add_comm _ _).trans ?_
  --> ⊢ e2U (ix i j) c d + e2U (ix i j) d c = …
  have p := (pnU F i a j b).1
  --> p : pa (ix i j) = max i j
  have := wt_sum (max_lt a b) fun k => CU c k * e1U (ix i j) d k + CU d k * e1U (ix i j) c k
  --> this : ∑ k ∈ range nU, wt k (max i j) * (CU c k * e1U (ix i j) d k + CU d k * e1U (ix i j) c k) = ∑ k ∈ range (max i j), (CU c k * e1U (ix i j) d k + CU d k * e1U (ix i j) c k) + (CU c (max i j) * e1U (ix i j) d (max i j) + CU d (max i j) * e1U (ix i j) c (max i j)) / 2
  refine Eq.trans (by rw [this]; simp only [e2U, p, sum_add_distrib]; ring : _ = ∑ k ∈ range nU, wt k (max i j) * (CU c k * e1U (ix i j) d k + CU d k * e1U (ix i j) c k)) ?_
  --> ⊢ ∑ k ∈ range nU, wt k (max i j) * (CU c k * e1U (ix i j) d k + CU d k * e1U (ix i j) c k) = …
  rw [tri_sum]; refine sum_congr rfl fun k hk => ?_; rw [mem_range] at hk
  --> k : ℕ;  hk : k < nU
  --> ⊢ … = ∑ l ∈ range k, (… + wt (max l k) (max i j) * (CU c l * CU d k * erg kU (bU i) (bU j) (bU l) (bU k))) + wt (max k k) (max i j) * (CU c k * CU d k * erg kU (bU i) (bU j) (bU k) (bU k))
  have m : ∀ l ∈ range k, max k l = k ∧ max l k = k := by grind
  simp +contextual only [m, max_self, ← mul_add, ← mul_sum]
  --> ⊢ … = wt k (max i j) * (∑ i_1 ∈ range k, (CU c k * CU d i_1 * erg kU (bU i) (bU j) (bU k) (bU i_1) + CU c i_1 * CU d k * erg kU (bU i) (bU j) (bU i_1) (bU k)) + CU c k * CU d k * erg kU (bU i) (bU j) (bU k) (bU k))
  by_cases h : k ≤ max i j
  --> h : k ≤ max i j
  · congr 1
    --> ⊢ CU c k * e1U (ix i j) d k + CU d k * e1U (ix i j) c k = … + …
    have e : ∀ l ∈ range k, e0U (ix i j) (ix k l) = erg kU (bU i) (bU j) (bU k) (bU l) := fun l hl => e0U_e F a b hk (by grind) (by grind)
    simp +contextual only [e1U, p, if_pos h, e, e0U_e F a b hk hk (by omega), sum_add_distrib, erg_r _ _ _ _ (bU k), mul_comm _ (CU d k), mul_assoc, ← mul_sum]; ring
  --> h : ¬k ≤ max i j
  · rw [show wt k (max i j) = 0 by unfold wt; grind]; /-> ⊢ 0 * (CU c k * e1U (ix i j) d k + CU d k * e1U (ix i j) c k) = 0 * (∑ i_1 ∈ range k, (CU c k * CU d i_1 * erg kU (bU i) (bU j) (bU k) (bU i_1) + CU c i_1 * CU d k * erg kU (bU i) (bU j) (bU i_1) (bU k)) + CU c k * CU d k * erg kU (bU i) (bU j) (bU k) (bU k)) -/ simp
lemma erU_e (F : Facts) {a b c d} (ha : a < mU) (hb : b < mU) (hc : c < mU) (hd : d < mU) : ER KU (obU a) (obU b) (obU c) (obU d) (erU (ix a b) (ix c d)) := by
  refine HI.v (ER.l1 _ fun i => ER.l2 _ fun j => ER.l3 _ fun k => ER.l4 _ fun l => ergU _ _ _ _) ?_
  --> ⊢ erU (ix a b) (ix c d) = ∑ i ∈ range nU, CU a i * ∑ i_1 ∈ range nU, CU b i_1 * ∑ i_2 ∈ range nU, CU c i_2 * ∑ i_3 ∈ range nU, CU d i_3 * erg kU (bU i) (bU i_1) (bU i_2) (bU i_3)
  have e {a b c d} (ha : a < mU) (hb : b < mU) (hc : c < mU) (hd : d < mU) : e5U (ix c d) (ix a b) =
      S4 nU fun i j k l => wt (max k l) (max i j) * (CU a i * CU b j * CU c k * CU d l * erg kU (bU i) (bU j) (bU k) (bU l)) := by
    refine ((pmU F).mm ha hb (fun a b => ∑ i ∈ range nU, CU a i * e4U (ix c d) b i) fun _ _ => ?_).trans ?_
    --> ⊢ ∑ i ∈ range nU, CU x✝¹ i * e4U (ix c d) x✝ i = ∑ i ∈ range nU, CU x✝ i * e4U (ix c d) x✝¹ i
    · simp only [e4U, etU, mul_sum]; rw [sum_comm]; rsum; rsum; rw [ix_s]; /-> x✝² : x✝³ ∈ range nU;  x✝ : x✝¹ ∈ range nU  ⊢ CU x✝⁵ x✝¹ * (CU x✝⁴ x✝³ * e3U (ix x✝³ x✝¹) (ix c d)) = CU x✝⁴ x✝³ * (CU x✝⁵ x✝¹ * e3U (ix x✝³ x✝¹) (ix c d)) -/ ring
    --> ⊢ ∑ i ∈ range nU, CU a i * e4U (ix c d) b i = …
    simp only [e4U, etU, mul_sum]; refine S2c fun i x j y => ?_
    --> i : ℕ;  x : i < nU;  j : ℕ;  y : j < nU
    --> ⊢ CU a i * (CU b j * e3U (ix i j) (ix c d)) = S2 nU ((fun i j k l => …) i j)
    rw [e3U_e F x y hc hd]; unfold S2; /-> ⊢ CU a i * (CU b j * ∑ a ∈ range nU, ∑ b ∈ range nU, (fun k l => wt (max k l) (max i j) * (CU c k * CU d l * erg kU (bU i) (bU j) (bU k) (bU l))) a b) = ∑ a_1 ∈ range nU, ∑ b_1 ∈ range nU, … i j a_1 b_1 -/ dsum
  rw [erU, e ha hb hc hd, e hc hd ha hb, s12, s01, s23, s12]
  --> ⊢ ((S4 nU fun a_1 b_1 c_1 d_1 => wt (max a_1 b_1) (max c_1 d_1) * (CU c c_1 * CU d d_1 * CU a a_1 * CU b b_1 * erg kU (bU c_1) (bU d_1) (bU a_1) (bU b_1))) + S4 nU fun i j k l => wt (max k l) (max i j) * (CU a i * CU b j * CU c k * CU d l * erg kU (bU i) (bU j) (bU k) (bU l))) = …
  simp only [S4, S2, mul_sum, ← sum_add_distrib]
  refine S2c fun i _ j _ => S2c fun k _ l _ => ?_
  --> i : ℕ;  x✝³ : i < nU;  j : ℕ;  x✝² : j < nU;  k : ℕ;  x✝¹ : k < nU;  l : ℕ;  x✝ : l < nU
  --> ⊢ wt (max i j) (max k l) * (CU c k * CU d l * CU a i * CU b j * erg kU (bU k) (bU l) (bU i) (bU j)) + … = CU a i * (CU b j * (CU c k * (CU d l * erg kU (bU i) (bU j) (bU k) (bU l))))
  rw [erg_s kU (bU k), show wt (max i j) (max k l) = 1 - wt (max k l) (max i j) by unfold wt; grind]; /-> ⊢ (1 - wt (max k l) (max i j)) * (CU c k * CU d l * CU a i * CU b j * erg kU (bU i) (bU j) (bU k) (bU l)) + … = … -/ ring
def obL (k : ℕ) : H1 := lc nL (CL k) fun i => gg (bL i)
lemma onL (F : Facts) : ON mL obL := by
  let x a := lc nL (c0L a) fun i => gg (bL i)
  have s a b : s2L a b = ip (x a) (x b) := by simp only [x, ipl]; /-> ⊢ s2L a b = ∑ k ∈ range nL, c0L a k * (ip (gg (bL k))) (lc nL (c0L b) fun i => gg (bL i)) -/ simp only [ipr, s2L, s1L, s0L, ov_e]
  have e k l : ip (x k) (lc mL (gsL l) x) = ∑ b ∈ range mL, gsL l b * s2L k b := by simp only [ipr, s]
  have := GS mL x (fun k => lc mL (gsL k) x) (fun k h => by
    --> k : ℕ;  h : k < mL
    --> ⊢ lc mL (gsL k) x = x k - lc k (fun l => (ip (x k)) (lc mL (gsL l) x) / (ip (x l)) (lc mL (gsL l) x)) fun k => lc mL (gsL k) x
    rw [lc_lc k]; simp only [e]; unfold lc; rw [sum_congr rfl fun a _ => by rw [gsL]]
    --> ⊢ ∑ a ∈ range mL, (dlt k a - ∑ l ∈ range k, ((∑ b ∈ range mL, gsL l b * s2L k b) / ∑ b ∈ range mL, gsL l b * s2L l b) * gsL l a) • x a = x k - ∑ a ∈ range mL, (fun i => ∑ x ∈ range k, ((∑ b ∈ range mL, gsL x b * s2L k b) / ∑ b ∈ range mL, gsL x b * s2L x b) * gsL x i) a • x a
    simp [sub_smul, dlt, h]) (fun k h => by rw [e]; /-> k : ℕ;  h : k < mL  ⊢ 0 < ∑ b ∈ range mL, gsL k b * s2L k b -/ exact F.f16 k h)
  --> this : ON mL fun k => (√((ip (x k)) (lc mL (gsL k) x)))⁻¹ • lc mL (gsL k) x
  convert this with k
  --> k : ℕ  ⊢ obL k = (√((ip (x k)) (lc mL (gsL k) x)))⁻¹ • lc mL (gsL k) x
  rw [e]; simp only [x, lc_lc]; /-> ⊢ obL k = (√(∑ b ∈ range mL, gsL k b * s2L k b))⁻¹ • lc nL (fun i => ∑ a ∈ range mL, gsL k a * c0L a i) fun i => gg (bL i) -/ simp only [obL, lc, smul_sum, CL, nrL, smul_smul, div_eq_inv_mul]
lemma pnL (F : Facts) : PI_ nL := fun a x b y => F.f15 a (by omega) b (by omega)
lemma pmL (F : Facts) : PI_ mL := fun a x b y => F.f15 a (by omega) b (by omega)
lemma e0L_e (F : Facts) {i j k l} (a : i < nL) (b : j < nL) (c : k < nL) (d : l < nL) (h : max k l ≤ max i j) :
    e0L (ix i j) (ix k l) = erg kL (bL i) (bL j) (bL k) (bL l) := by
  rw [e0L, if_pos (by rwa [(pnL F i a j b).1, (pnL F k c l d).1])]
  --> ⊢ ptL (ix i j) 4 * ptL (ix k l) 4 * kL (ptL (ix i j) 3 + ptL (ix k l) 3) (sqr (ptL (ix i j) 0 - ptL (ix k l) 0) + sqr (ptL (ix i j) 1 - ptL (ix k l) 1) + sqr (ptL (ix i j) 2 - ptL (ix k l) 2)) = erg kL (bL i) (bL j) (bL k) (bL l)
  have e {i j} (a : i < nL) (b : j < nL) k : ptL (ix i j) k = pd (bL i) (bL j) k := (pnL F).mm a b (fun i j => pd (bL i) (bL j) k) fun _ _ => pd_s ..
  simp only [e a b, e c d, erg]
lemma e3L_e (F : Facts) {i j c d} (a : i < nL) (b : j < nL) (x : c < mL) (y : d < mL) :
    e3L (ix i j) (ix c d) = S2 nL fun k l => wt (max k l) (max i j) * (CL c k * CL d l * erg kL (bL i) (bL j) (bL k) (bL l)) := by
  refine ((pmL F).mm x y (fun c d => e2L (ix i j) c d + e2L (ix i j) d c) fun _ _ => add_comm _ _).trans ?_
  --> ⊢ e2L (ix i j) c d + e2L (ix i j) d c = …
  have p := (pnL F i a j b).1
  --> p : pa (ix i j) = max i j
  have := wt_sum (max_lt a b) fun k => CL c k * e1L (ix i j) d k + CL d k * e1L (ix i j) c k
  --> this : ∑ k ∈ range nL, wt k (max i j) * (CL c k * e1L (ix i j) d k + CL d k * e1L (ix i j) c k) = ∑ k ∈ range (max i j), (CL c k * e1L (ix i j) d k + CL d k * e1L (ix i j) c k) + (CL c (max i j) * e1L (ix i j) d (max i j) + CL d (max i j) * e1L (ix i j) c (max i j)) / 2
  refine Eq.trans (by rw [this]; simp only [e2L, p, sum_add_distrib]; ring : _ = ∑ k ∈ range nL, wt k (max i j) * (CL c k * e1L (ix i j) d k + CL d k * e1L (ix i j) c k)) ?_
  --> ⊢ ∑ k ∈ range nL, wt k (max i j) * (CL c k * e1L (ix i j) d k + CL d k * e1L (ix i j) c k) = …
  rw [tri_sum]; refine sum_congr rfl fun k hk => ?_; rw [mem_range] at hk
  --> k : ℕ;  hk : k < nL
  --> ⊢ … = ∑ l ∈ range k, (… + wt (max l k) (max i j) * (CL c l * CL d k * erg kL (bL i) (bL j) (bL l) (bL k))) + wt (max k k) (max i j) * (CL c k * CL d k * erg kL (bL i) (bL j) (bL k) (bL k))
  have m : ∀ l ∈ range k, max k l = k ∧ max l k = k := by grind
  simp +contextual only [m, max_self, ← mul_add, ← mul_sum]
  --> ⊢ … = wt k (max i j) * (∑ i_1 ∈ range k, (CL c k * CL d i_1 * erg kL (bL i) (bL j) (bL k) (bL i_1) + CL c i_1 * CL d k * erg kL (bL i) (bL j) (bL i_1) (bL k)) + CL c k * CL d k * erg kL (bL i) (bL j) (bL k) (bL k))
  by_cases h : k ≤ max i j
  --> h : k ≤ max i j
  · congr 1
    --> ⊢ CL c k * e1L (ix i j) d k + CL d k * e1L (ix i j) c k = … + …
    have e : ∀ l ∈ range k, e0L (ix i j) (ix k l) = erg kL (bL i) (bL j) (bL k) (bL l) := fun l hl => e0L_e F a b hk (by grind) (by grind)
    simp +contextual only [e1L, p, if_pos h, e, e0L_e F a b hk hk (by omega), sum_add_distrib, erg_r _ _ _ _ (bL k), mul_comm _ (CL d k), mul_assoc, ← mul_sum]; ring
  --> h : ¬k ≤ max i j
  · rw [show wt k (max i j) = 0 by unfold wt; grind]; /-> ⊢ 0 * (CL c k * e1L (ix i j) d k + CL d k * e1L (ix i j) c k) = 0 * (∑ i_1 ∈ range k, (CL c k * CL d i_1 * erg kL (bL i) (bL j) (bL k) (bL i_1) + CL c i_1 * CL d k * erg kL (bL i) (bL j) (bL i_1) (bL k)) + CL c k * CL d k * erg kL (bL i) (bL j) (bL k) (bL k)) -/ simp
lemma erL_e (F : Facts) {a b c d} (ha : a < mL) (hb : b < mL) (hc : c < mL) (hd : d < mL) : ER KL (obL a) (obL b) (obL c) (obL d) (erL (ix a b) (ix c d)) := by
  refine HI.v (ER.l1 _ fun i => ER.l2 _ fun j => ER.l3 _ fun k => ER.l4 _ fun l => ergL _ _ _ _) ?_
  --> ⊢ erL (ix a b) (ix c d) = ∑ i ∈ range nL, CL a i * ∑ i_1 ∈ range nL, CL b i_1 * ∑ i_2 ∈ range nL, CL c i_2 * ∑ i_3 ∈ range nL, CL d i_3 * erg kL (bL i) (bL i_1) (bL i_2) (bL i_3)
  have e {a b c d} (ha : a < mL) (hb : b < mL) (hc : c < mL) (hd : d < mL) : e5L (ix c d) (ix a b) =
      S4 nL fun i j k l => wt (max k l) (max i j) * (CL a i * CL b j * CL c k * CL d l * erg kL (bL i) (bL j) (bL k) (bL l)) := by
    refine ((pmL F).mm ha hb (fun a b => ∑ i ∈ range nL, CL a i * e4L (ix c d) b i) fun _ _ => ?_).trans ?_
    --> ⊢ ∑ i ∈ range nL, CL x✝¹ i * e4L (ix c d) x✝ i = ∑ i ∈ range nL, CL x✝ i * e4L (ix c d) x✝¹ i
    · simp only [e4L, etL, mul_sum]; rw [sum_comm]; rsum; rsum; rw [ix_s]; /-> x✝² : x✝³ ∈ range nL;  x✝ : x✝¹ ∈ range nL  ⊢ CL x✝⁵ x✝¹ * (CL x✝⁴ x✝³ * e3L (ix x✝³ x✝¹) (ix c d)) = CL x✝⁴ x✝³ * (CL x✝⁵ x✝¹ * e3L (ix x✝³ x✝¹) (ix c d)) -/ ring
    --> ⊢ ∑ i ∈ range nL, CL a i * e4L (ix c d) b i = …
    simp only [e4L, etL, mul_sum]; refine S2c fun i x j y => ?_
    --> i : ℕ;  x : i < nL;  j : ℕ;  y : j < nL
    --> ⊢ CL a i * (CL b j * e3L (ix i j) (ix c d)) = S2 nL ((fun i j k l => …) i j)
    rw [e3L_e F x y hc hd]; unfold S2; /-> ⊢ CL a i * (CL b j * ∑ a ∈ range nL, ∑ b ∈ range nL, (fun k l => wt (max k l) (max i j) * (CL c k * CL d l * erg kL (bL i) (bL j) (bL k) (bL l))) a b) = ∑ a_1 ∈ range nL, ∑ b_1 ∈ range nL, … i j a_1 b_1 -/ dsum
  rw [erL, e ha hb hc hd, e hc hd ha hb, s12, s01, s23, s12]
  --> ⊢ ((S4 nL fun a_1 b_1 c_1 d_1 => wt (max a_1 b_1) (max c_1 d_1) * (CL c c_1 * CL d d_1 * CL a a_1 * CL b b_1 * erg kL (bL c_1) (bL d_1) (bL a_1) (bL b_1))) + S4 nL fun i j k l => wt (max k l) (max i j) * (CL a i * CL b j * CL c k * CL d l * erg kL (bL i) (bL j) (bL k) (bL l))) = …
  simp only [S4, S2, mul_sum, ← sum_add_distrib]
  refine S2c fun i _ j _ => S2c fun k _ l _ => ?_
  --> i : ℕ;  x✝³ : i < nL;  j : ℕ;  x✝² : j < nL;  k : ℕ;  x✝¹ : k < nL;  l : ℕ;  x✝ : l < nL
  --> ⊢ wt (max i j) (max k l) * (CL c k * CL d l * CL a i * CL b j * erg kL (bL k) (bL l) (bL i) (bL j)) + … = CL a i * (CL b j * (CL c k * (CL d l * erg kL (bL i) (bL j) (bL k) (bL l))))
  rw [erg_s kL (bL k), show wt (max i j) (max k l) = 1 - wt (max k l) (max i j) by unfold wt; grind]; /-> ⊢ (1 - wt (max k l) (max i j)) * (CL c k * CL d l * CL a i * CL b j * erg kL (bL i) (bL j) (bL k) (bL l)) + … = … -/ ring
abbrev X6 := Fin 6 → Space
def VT (x : X6) : ℝ := ∑ i, (vp (x i) + ∑ j ∈ Iio i, KU (x i - x j)) + enuc
def Sy := (molecule 6 3 nuclei).perturb (trap ![0.35, 0.35, 0.35])
def pD (i : Fin 6) (k : Fin 3) (f : X6 → ℝ) (x : X6) := fderiv ℝ f x (Pi.single i (ek k))
def ED (f : X6 → ℝ) (x : X6) := ∑ i, ∑ k, pD i k f x ^ 2 / 2 + VT x * f x ^ 2
lemma Sy_e (f) : Sy.energy f = ∫ x, ED f x := by
  have n : nuclei = [(4, nX 0), (1, nX 1), (1, nX 2), (1, nX 3)] := by simp only [nX, ← v3]; /-> ⊢ nuclei = [(4, !₂[nx 0 0, nx 0 1, nx 0 2]), (1, !₂[nx 1 0, nx 1 1, nx 1 2]), (1, !₂[nx 2 0, nx 2 1, nx 2 2]), (1, !₂[nx 3 0, nx 3 1, nx 3 2])] -/ simp [nuclei, nx]
  have e : nuclearRepulsion nuclei = enuc := by simp [n, nuclearRepulsion, enuc, nn_e, ← d2n]; /-> ⊢ 4 / ‖nX 0 - nX 1‖ + (4 / ‖nX 0 - nX 2‖ + 4 / ‖nX 0 - nX 3‖) + (‖nX 1 - nX 2‖⁻¹ + ‖nX 1 - nX 3‖⁻¹ + ‖nX 2 - nX 3‖⁻¹) = 4 / ‖nX 0 - nX 1‖ + 4 / ‖nX 0 - nX 2‖ + 4 / ‖nX 0 - nX 3‖ + ‖nX 1 - nX 2‖⁻¹ + ‖nX 1 - nX 3‖⁻¹ + ‖nX 2 - nX 3‖⁻¹ -/ ring
  have (x : X6) : Sy.potential x = VT x := by
    simp only [Sy, Particles.perturb, molecule, e, VT, coulomb, trap]
    --> ⊢ ∑ i, (∑ j < i, 1 / ‖x i - x j‖ - (List.map (fun n => n.1 / ‖x i - n.2‖) nuclei).sum) + enuc + ∑ x_1, ∑ x_2, (![0.35, 0.35, 0.35] x_2 * (x x_1).ofLp x_2) ^ 2 / 2 = ∑ i, (vp (x i) + ∑ j < i, KU (x i - x j)) + enuc
    rw [add_right_comm, ← sum_add_distrib]; congr 1; rsum
    --> x✝¹ : Fin 6;  x✝ : x✝¹ ∈ univ
    --> ⊢ ∑ j < x✝¹, 1 / ‖x x✝¹ - x j‖ - (List.map (fun n => n.1 / ‖x x✝¹ - n.2‖) nuclei).sum + ∑ x_1, (![0.35, 0.35, 0.35] x_1 * (x x✝¹).ofLp x_1) ^ 2 / 2 = vp (x x✝¹) + ∑ j < x✝¹, KU (x x✝¹ - x j)
    simp [n, vp, KU, sum_range_succ, zz, d2e, Fin.sum_univ_three, show ∀ k, nX 4 k = 0 from fun k => by simp [nX, nx]]; /-> ⊢ ∑ x_1 < x✝¹, ‖x x✝¹ - x x_1‖⁻¹ - (4 / ‖x x✝¹ - nX 0‖ + (‖x x✝¹ - nX 1‖⁻¹ + (‖x x✝¹ - nX 2‖⁻¹ + ‖x x✝¹ - nX 3‖⁻¹))) + ((0.35 * (x x✝¹).ofLp 0) ^ 2 / 2 + (0.35 * (x x✝¹).ofLp 1) ^ 2 / 2 + (0.35 * (x x✝¹).ofLp 2) ^ 2 / 2) = 6125e-5 * ((x x✝¹).ofLp 0 ^ 2 + (x x✝¹).ofLp 1 ^ 2 + (x x✝¹).ofLp 2 ^ 2) - (4 * ‖x x✝¹ - nX 0‖⁻¹ + ‖x x✝¹ - nX 1‖⁻¹ + ‖x x✝¹ - nX 2‖⁻¹ + ‖x x✝¹ - nX 3‖⁻¹) + ∑ j < x✝¹, ‖x x✝¹ - x j‖⁻¹ -/ ring
  simp only [Particles.energy, this]; /-> ⊢ ∫ (x : Fin 6 → Space), kinetic Sy.mass f x + VT x * f x ^ 2 = ∫ (x : X6), ED f x -/ simp [kinetic, ED, pD, ek, Sy, Particles.perturb, molecule]
lemma pr1 (f : Fin 6 → H1) (g : Fin 6 → H1) (i) {u : Space → ℝ} {c} (h : HI u c) :
    HI (fun x : X6 => u (x i) * ∏ k ∈ univ.erase i, (f k (x k) * g k (x k))) (c * ∏ k ∈ univ.erase i, ip (f k) (g k)) := by
  refine (HI.pi (f := fun k x => if k = i then u x else f k x * g k x) (c := fun k => if k = i then c else ip (f k) (g k)) fun k => ?_).cg (fun x => ?_) ?_
  --> k : Fin 6
  --> ⊢ HI (fun x => if k = i then u x else (f k) x * (g k) x) (if k = i then c else (ip (f k)) (g k))
  · split_ifs; exact h; /-> h✝ : ¬k = i  ⊢ HI (fun x => (f k) x * (g k) x) ((ip (f k)) (g k)) -/ exact hip _ _
  --> x : Fin 6 → Space  ⊢ … = ∏ i_1, if i_1 = i then u (x i_1) else (f i_1) (x i_1) * (g i_1) (x i_1)
  all_goals rw [← mul_prod_erase _ _ (mem_univ i), if_pos rfl]; congr 1; exact prod_congr rfl fun k h => by rw [if_neg (ne_of_mem_erase h)]
def PR (f : Fin 6 → H1) (x : X6) := ∏ k, f k (x k)
lemma pr1' (f g : Fin 6 → H1) (i) {u : Space → ℝ} {c} (h : HI (fun x => u x * (f i x * g i x)) c) :
    HI (fun x : X6 => u (x i) * (PR f x * PR g x)) (c * ∏ k ∈ univ.erase i, ip (f k) (g k)) :=
  (pr1 f g i h).f fun x => by rw [PR, PR, ← prod_mul_distrib, ← mul_prod_erase _ _ (mem_univ i)]; /-> ⊢ u (x i) * ((f i) (x i) * (g i) (x i) * ∏ x_1 ∈ univ.erase i, (f x_1) (x x_1) * (g x_1) (x x_1)) = u (x i) * ((f i) (x i) * (g i) (x i)) * ∏ k ∈ univ.erase i, (f k) (x k) * (g k) (x k) -/ ring
lemma ex_e : ∃ e : H1, ip e e = 1 := by
  have : 0 < ip (gg 0) (gg 0) := by have := gap 0; rw [← ov_e, ov, mz_e, m0, pk]; /-> this : 0 < ga 0  ⊢ 0 < rexp (-(ga 0 * ga 0 / (ga 0 + ga 0) * gd 0 0)) * (π / (ga 0 + ga 0) * √(π / (ga 0 + ga 0))) -/ positivity
  exact ⟨(√(ip (gg 0) (gg 0)))⁻¹ • gg 0, by simp; field_simp; /-> ⊢ (ip (gg 0)) (gg 0) = √((ip (gg 0)) (gg 0)) ^ 2 -/ rw [sq_sqrt this.le]⟩
lemma pr2 (f g : Fin 6 → H1) {i j} (n : i ≠ j) {c} (h : ER KU (f i) (g i) (f j) (g j) c) :
    HI (fun x : X6 => KU (x i - x j) * (PR f x * PR g x)) (c * ∏ k ∈ (univ.erase i).erase j, ip (f k) (g k)) := by
  obtain ⟨e, he⟩ := ex_e
  --> e : H1;  he : (ip e) e = 1
  have s (F : Fin 6 → ℝ) : ∏ k, F k = F i * (F j * ∏ k ∈ (univ.erase i).erase j, F k) := by rw [mul_prod_erase _ _ (by simp [n.symm]), mul_prod_erase _ _ (by simp)]
  have m : ∀ k ∈ (univ.erase i).erase j, (k = i) = False ∧ (k = j) = False := by simp +contextual
  refine (((HI.pi fun k => hip (if k = i ∨ k = j then e else f k) (if k = i ∨ k = j then e else g k)).prod h).mp (mpU2 n)).fub.cg (fun x => ?_) ?_
  --> x : Fin 6 → Space  ⊢ (long)
  · refine ((((hip e e).prod (hip e e)).mul (KU (x i - x j) * (PR f x * PR g x))).cg (fun y => ?_) (by simp [he])).e.symm
    --> y : Space × Space  ⊢ (long)
    rw [PR, PR, ← prod_mul_distrib, s, s]; simp +contextual only [m, update_apply, n, true_or, or_true, or_self, if_true, if_false]; /-> ⊢ e y.1 * e y.1 * (e y.2 * e y.2 * ∏ x_1 ∈ (univ.erase i).erase j, (f x_1) (x x_1) * (g x_1) (x x_1)) * ((f i) (x i) * (g i) (x i) * ((f j) (x j) * (g j) (x j)) * KU (x i - x j)) = KU (x i - x j) * ((f i) (x i) * (g i) (x i) * ((f j) (x j) * (g j) (x j) * ∏ k ∈ (univ.erase i).erase j, (f k) (x k) * (g k) (x k))) * (e y.1 * e y.1 * (e y.2 * e y.2)) -/ ring
  --> ⊢ c * … = (∏ i_1, (ip (if i_1 = i ∨ i_1 = j then e else f i_1)) (if i_1 = i ∨ i_1 = j then e else g i_1)) * c
  · rw [s]; simp +contextual only [m, true_or, or_true, or_self, if_true, if_false, he]; /-> ⊢ … = 1 * (1 * ∏ k ∈ (univ.erase i).erase j, (ip (f k)) (g k)) * c -/ ring
lemma pD_e {f : X6 → ℝ} (d : Differentiable ℝ f) (i k x) : LD k (fun y => f (update x i y)) fun y => pD i k f (update x i y) := fun y => by
  --> ⊢ HasDerivAt (fun t => (fun y => f (update x i y)) (y + t • ek k)) ((fun y => pD i k f (update x i y)) y) 0
  refine HasDerivAt.congr_of_eventuallyEq ((d (update x i y)).hasFDerivAt.hasLineDerivAt (Pi.single i (ek k))) (.of_forall fun t => ?_)
  --> t : ℝ  ⊢ … t = (fun t => f (update x i y + t • Pi.single i (ek k))) t
  beta_reduce; congr 1; funext j; /-> j : Fin 6  ⊢ update x i (y + t • ek k) j = (update x i y + t • Pi.single i (ek k)) j -/ by_cases h : j = i <;> simp [h]
abbrev Sm {α} [NormedAddCommGroup α] [NormedSpace ℝ α] (f : α → ℝ) := ContDiff ℝ (⊤ : ℕ∞) f
lemma pD_c {f : X6 → ℝ} (s : Sm f) (i k) : Continuous (pD i k f) := (s.continuous_fderiv (by simp)).clm_apply continuous_const
lemma cutoff {f : X6 → ℝ} (s : Sm f) (p : Pauli 3 f) (i0 : Integrable fun x => f x ^ 2) (i1 : ∀ i k, Integrable fun x => pD i k f x ^ 2) {U c : ℝ}
    (h : HI (fun x => ED f x - U * f x ^ 2) c) (l : c < 0) : ∃ g, Sy.IsState g ∧ Sy.energy g < U := by
  obtain ⟨b, bs, bc, b0, bp⟩ : ∃ b : X6 → ℝ, Sm b ∧ HasCompactSupport b ∧ b 0 = 1 ∧ ∀ x (σ : Equiv.Perm (Fin 6)), b (x ∘ σ) = b x := by
    let b : ContDiffBump (0 : Space) := ⟨1, 2, one_pos, one_lt_two⟩
    refine ⟨fun x => ∏ i, b (x i), contDiff_prod fun i _ => b.contDiff.comp (contDiff_apply ℝ _ i), .intro (isCompact_univ_pi fun _ => b.hasCompactSupport) fun x h => ?_, ?_, fun x σ => Equiv.prod_comp σ fun i => b (x i)⟩
    --> x : X6;  h : x ∉ Set.univ.pi fun x => tsupport ↑b  ⊢ ∏ i, ↑b (x i) = 0
    · obtain ⟨i, h⟩ := not_forall.1 (mt Set.mem_univ_pi.2 h); /-> i : Fin 6;  h : x i ∉ tsupport ↑b -/ exact prod_eq_zero (mem_univ i) (image_eq_zero_of_notMem_tsupport h)
    --> ⊢ (fun x => ∏ i, ↑b (x i)) 0 = 1
    · simp [b.one_of_mem_closedBall (x := 0) (by simp [b])]
  have df := s.differentiable (by simp); have cf := s.continuous; have cb := bs.continuous; have c1 := pD_c s; have c2 := pD_c bs
  --> df : Differentiable ℝ f;  cf : Continuous f;  cb : Continuous b
  --> c1 : ∀ (i : Fin 6) (k : Fin 3), Continuous (pD i k f)
  --> c2 : ∀ (i : Fin 6) (k : Fin 3), Continuous (pD i k b)
  let Good (F : ℝ → X6 → ℝ) := (∀ t, Integrable (F t)) ∧ Continuous fun t => ∫ x, F t x
  have A {u v : X6 → ℝ} (cu : Continuous u) (ku : HasCompactSupport u) (iv : Integrable v) (n : ℕ) : Good fun t x => t ^ n * (u (t • x) * v x) := by
    obtain ⟨C, hC⟩ := cu.bounded_above_of_compact_support ku
    --> C : ℝ;  hC : ∀ (x : X6), ‖u x‖ ≤ C
    have I (t : ℝ) : Integrable fun x => u (t • x) * v x := iv.bdd_mul (Continuous.aestronglyMeasurable (by fun_prop)) (.of_forall fun _ => hC _)
    refine ⟨fun t => (I t).const_mul _, ?_⟩; simp only [integral_const_mul]
    --> ⊢ Continuous fun t => t ^ n * ∫ (a : X6), u (t • a) * v a
    exact (continuous_pow n).mul (continuous_of_dominated (fun t => (I t).1) (fun t => .of_forall fun x => norm_mul_le_of_le (hC _) le_rfl) (iv.norm.const_mul C) (.of_forall fun x => by fun_prop))
  have Ad {F K} (a : Good F) (b : Good K) : Good (F + K) := ⟨fun t => (a.1 t).add (b.1 t), (a.2.add b.2).congr fun t => (integral_add (a.1 t) (b.1 t)).symm⟩
  have Su {n} (F : Fin n → _) (h : ∀ i, Good (F i)) : Good (∑ i, F i) := sum_induction _ Good (fun _ _ => Ad) (by simp [Good, continuous_const]) fun i _ => h i
  have i2 i k : Integrable (f * pD i k f) := ((memLp_two_iff_integrable_sq cf.aestronglyMeasurable).2 i0).integrable_mul ((memLp_two_iff_integrable_sq (c1 i k).aestronglyMeasurable).2 (i1 i k))
  have B := Ad (A (cb.mul cb) bc.mul_left h.i 0) (Su _ fun i => Su _ fun k => Ad (A ((c2 i k).mul cb) bc.mul_left (i2 i k) 1) (A ((c2 i k).mul (c2 i k)) (HasCompactSupport.mul_left (bc.fderiv_apply ℝ _)) (i0.div_const 2) 2))
  --> B : Good ((fun t x => t ^ 0 * ((b * b) (t • x) * (ED f x - U * f x ^ 2))) + ∑ i, ∑ i_1, ((fun t x => t ^ 1 * ((pD i i_1 b * b) (t • x) * (f * pD i i_1 f) x)) + fun t x => t ^ 2 * ((pD i i_1 b * pD i i_1 b) (t • x) * (f x ^ 2 / 2))))
  replace B : Good fun t x => ED (fun x => b (t • x) * f x) x - U * (b (t • x) * f x) ^ 2 := by
    convert B using 1; ext t x
    --> t : ℝ;  x : X6
    --> ⊢ … = ((fun t x => t ^ 0 * ((b * b) (t • x) * (ED f x - U * f x ^ 2))) + ∑ i, ∑ i_1, ((fun t x => t ^ 1 * ((pD i i_1 b * b) (t • x) * (f * pD i i_1 f) x)) + fun t x => t ^ 2 * ((pD i i_1 b * pD i i_1 b) (t • x) * (f x ^ 2 / 2)))) t x
    have D i k : pD i k (fun x => b (t • x) * f x) x = b (t • x) * pD i k f x + f x * (t * pD i k b (t • x)) := by
      have : HasFDerivAt (fun x => b (t • x) * f x) _ x := ((bs.differentiable (by simp) _).hasFDerivAt.comp x ((hasFDerivAt_id x).const_smul t)).mul (df x).hasFDerivAt
      --> this : HasFDerivAt (fun x => b (t • x) * f x) ((b ∘ (t • id)) x • fderiv ℝ f x + f x • fderiv ℝ b ((t • id) x) ∘SL (t • ContinuousLinearMap.id ℝ X6)) x
      simp [pD, this.fderiv]
    simp only [ED, D, Fin.sum_univ_six, Fin.sum_univ_three, Pi.add_apply, Pi.mul_apply]; ring
  obtain ⟨t, t0, ht⟩ := ((eventually_mem_nhdsWithin (s := {0}ᶜ)).and (((B.2.tendsto 0).eventually_lt_const (u := 0) (by simpa [b0, h.e])).filter_mono nhdsWithin_le_nhds)).exists
  --> t : ℝ;  t0 : t ∈ {0}ᶜ
  --> ht : ∫ (x : X6), (fun t x => ED (fun x => b (t • x) * f x) x - U * (b (t • x) * f x) ^ 2) t x < 0
  obtain ⟨g, gs, gk, gp, d, hd, gI⟩ : ∃ g : X6 → ℝ, Sm g ∧ HasCompactSupport g ∧ Pauli 3 g ∧ ∃ d < 0, HI (fun x => ED g x - U * g x ^ 2) d :=
    ⟨fun x => b (t • x) * f x, (bs.comp (contDiff_const_smul t)).mul s, (bc.comp_smul t0).mul_right, fun i j n m x => by
      --> i j : Fin 6;  n : i ≠ j;  m : ↑i < 3 ↔ ↑j < 3;  x : Fin 6 → Space
      --> ⊢ (fun x => b (t • x) * f x) (x ∘ ⇑(Equiv.swap i j)) = -(fun x => b (t • x) * f x) x
      beta_reduce; rw [p i j n m, ← bp (t • x) (Equiv.swap i j), mul_neg]; rfl, _, ht, hi (B.1 t)⟩
  have N : HI (fun x => g x ^ 2) _ := hi ((gs.continuous.pow 2).integrable_of_hasCompactSupport (by simpa only [sq] using gk.mul_left (f := g)))
  --> N : HI (fun x => g x ^ 2) (∫ (x : X6), g x ^ 2)
  have N0 : 0 < ∫ x, g x ^ 2 := by
    by_cases z : g = 0
    --> z : g = 0
    · have := gI.e; simp [z, ED, pD] at this; /-> this : 0 = d -/ linarith
    --> z : ¬g = 0
    obtain ⟨x, hx⟩ := ne_iff.1 z
    --> x : X6;  hx : g x ≠ 0 x
    exact integral_pos_of_integrable_nonneg_nonzero (x := x) (gs.continuous.pow 2) N.i (fun _ => sq_nonneg _) (by simpa using hx)
  generalize ∫ x, g x ^ 2 = n at *
  --> n : ℝ;  N : HI (fun x => g x ^ 2) n;  N0 : 0 < n
  have q : √n⁻¹ ^ 2 = n⁻¹ := sq_sqrt (by positivity)
  refine ⟨fun x => √n⁻¹ * g x, ⟨contDiff_const.mul gs, gk.mul_left, fun i j a b x => by simp [gp i j a b], ((N.mul n⁻¹).cg (fun x => by rw [mul_pow, q]) (by field_simp)).e⟩, ?_⟩
  --> ⊢ (Sy.energy fun x => √n⁻¹ * g x) < U
  rw [Sy_e, (((gI.add (N.mul U)).mul n⁻¹).f fun x => ?_).e, inv_mul_lt_iff₀ N0]; /-> ⊢ d + U * n < n * U -/ linarith
  --> x : X6  ⊢ ED (fun x => √n⁻¹ * g x) x = n⁻¹ * (ED g x - U * g x ^ 2 + U * g x ^ 2)
  simp only [ED, pD, fderiv_const_mul (gs.differentiable (by simp) x), ContinuousLinearMap.smul_apply, smul_eq_mul, mul_pow, q, mul_div_assoc, ← mul_sum]; /-> ⊢ n⁻¹ * ∑ i, ∑ i_1, (fderiv ℝ g x) (Pi.single i (ek i_1)) ^ 2 / 2 + VT x * (n⁻¹ * g x ^ 2) = n⁻¹ * (∑ i, ∑ k, (fderiv ℝ g x) (Pi.single i (ek k)) ^ 2 / 2 + VT x * g x ^ 2 - U * g x ^ 2 + U * g x ^ 2) -/ ring
lemma HI.sq {ι α} [MeasureSpace α] (s : Finset ι) (c : ι → ℝ) (f : ι → ι → α → ℝ) {v : ι → ι → ℝ} (h : ∀ a ∈ s, ∀ b ∈ s, HI (f a b) (v a b)) :
    HI (fun x => ∑ a ∈ s, ∑ b ∈ s, c a * c b * f a b x) (∑ a ∈ s, ∑ b ∈ s, c a * c b * v a b) :=
  HI.sum _ fun a x => HI.sum _ fun b y => (h a x b y).mul _
lemma gw_m (i) : gw i ∈ DW := gW_m _ _
lemma lc_m {n c} {f : ℕ → W} (h : ∀ i, f i ∈ DW) : lc n c f ∈ DW := sum_mem fun i _ => DW.smul_mem _ (h i)
lemma lc_1 {n c} {f : ℕ → W} : (lc n c f).1 = lc n c fun i => (f i).1 := by simp [lc, Prod.fst_sum]
lemma gw_1 (i) : (gw i).1 = gg i := rfl
def oW (a : ℕ) : W := lc nU (CU a) fun i => gw (bU i)
lemma h2_e (a b) : ∃ c, HI (fun x => vp x * (obU a x * obU b x)) c ∧ h2 a b = KE (oW a) (oW b) / 2 + c + (enuc - UB) / 6 * dl a b := by
  refine ⟨_, (HI.sum (range nU) fun i _ => (HI.sum (range nU) fun j _ => (hvp (bU i) (bU j)).mul (CU b j)).mul (CU a i)).f fun x => by simp only [obU, lc_a, sum_mul_sum]; dsum, ?_⟩
  --> ⊢ h2 a b = KE (oW a) (oW b) / 2 + ∑ i ∈ range nU, CU a i * ∑ i_1 ∈ range nU, CU b i_1 * (hg (bU i) (bU i_1) - kin (bU i) (bU i_1)) + (enuc - UB) / 6 * dl a b
  have k i j : kin i j = KE (gw i) (gw j) / 2 := by rw [← (hkin i j).e, show KE (gw i) (gw j) = _ from gKE _ _ (gw_m i)]; simp; /-> ⊢ ∫ (x : Space), (gg i) x * (gl j) x = (ip (gw i).1) (gL ⋯ (gc j)) -/ rfl
  have e a k : (oW a).2 k = lc nU (CU a) fun i => (gw (bU i)).2 k := by simp [oW, lc, Prod.snd_sum]
  rw [h2, dlt_e]; congr 1; simp only [h1, h0, k, KE, Fin.sum_univ_three, e, ipl]; simp only [ipr]; dsum
def MB (I J : Fin 6 → ℕ) := ∑ i, (h2 (I i) (J i) * ∏ k ∈ univ.erase i, dl (I k) (J k) + ∑ j ∈ Iio i, erU (ix (I i) (J i)) (ix (I j) (J j)) * ∏ k ∈ (univ.erase i).erase j, dl (I k) (J k))
def PO (I : Fin 6 → ℕ) := PR fun k => obU (I k)
def PO' (i k) (I : Fin 6 → ℕ) (x : X6) := (oW (I i)).2 k (x i) * ∏ l ∈ univ.erase i, obU (I l) (x l)
lemma hPO (I J) : HI (fun x => PO I x * PO J x) (∏ k, ip (obU (I k)) (obU (J k))) := (HI.pi fun _ => hip _ _).f fun _ => by simp only [PO, PR, prod_mul_distrib]
lemma hPO' (i k I J) : HI (fun x => PO' i k I x * PO' i k J x) (ip ((oW (I i)).2 k) ((oW (J i)).2 k) * ∏ k ∈ univ.erase i, ip (obU (I k)) (obU (J k))) :=
  (pr1 _ _ i (hip _ _)).f fun _ => by simp only [PO', prod_mul_distrib]; /-> ⊢ (((oW (I i)).2 k) (x✝ i) * ∏ l ∈ univ.erase i, (obU (I l)) (x✝ l)) * (((oW (J i)).2 k) (x✝ i) * ∏ l ∈ univ.erase i, (obU (J l)) (x✝ l)) = ((oW (I i)).2 k) (x✝ i) * ((oW (J i)).2 k) (x✝ i) * ((∏ l ∈ univ.erase i, (obU (I l)) (x✝ l)) * ∏ l ∈ univ.erase i, (obU (J l)) (x✝ l)) -/ ring
lemma hMB (F : Facts) {I J : Fin 6 → ℕ} (a : ∀ i, I i < mU) (b : ∀ i, J i < mU) :
    HI (fun x => ∑ i, ∑ k, PO' i k I x * PO' i k J x / 2 + (VT x - UB) * (PO I x * PO J x)) (MB I J) := by
  choose c hc e using h2_e
  --> c : ℕ → ℕ → ℝ;  hc : ∀ (a b : ℕ), HI (fun x => vp x * ((obU a) x * (obU b) x)) (c a b)
  --> e : ∀ (a b : ℕ), h2 a b = KE (oW a) (oW b) / 2 + c a b + (enuc - UB) / 6 * dl a b
  refine (HI.sum univ fun i _ => ((((HI.sum univ fun k _ => hPO' i k I J).mul (1/2)).add (pr1' (fun k => obU (I k)) (fun k => obU (J k)) i (hc _ _))).add ((hPO I J).mul ((enuc - UB) / 6))).add
    (HI.sum (Iio i) fun j h => pr2 (fun k => obU (I k)) (fun k => obU (J k)) (mem_Iio.1 h).ne' (erU_e F (a i) (b i) (a j) (b j)))).cg (fun x => ?_) ?_
  --> x : X6
  --> ⊢ … = ∑ i, (1 / 2 * ∑ i_1, PO' i i_1 I x * PO' i i_1 J x + vp (x i) * (PR (fun k => obU (I k)) x * PR (fun k => obU (J k)) x) + (enuc - UB) / 6 * (PO I x * PO J x) + ∑ i_1 < i, KU (x i - x i_1) * (PR (fun k => obU (I k)) x * PR (fun k => obU (J k)) x))
  · simp only [VT, PO, ← sum_mul, ← sum_div, Fin.sum_univ_six]; ring
  --> ⊢ MB I J = ∑ i, (1 / 2 * ∑ i_1, (ip ((oW (I i)).2 i_1)) ((oW (J i)).2 i_1) * ∏ k ∈ univ.erase i, (ip (obU (I k))) (obU (J k)) + c (I i) (J i) * ∏ k ∈ univ.erase i, (ip (obU (I k))) (obU (J k)) + (enuc - UB) / 6 * ∏ k, (ip (obU (I k))) (obU (J k)) + ∑ i_1 < i, erU (ix (I i) (J i)) (ix (I i_1) (J i_1)) * ∏ k ∈ (univ.erase i).erase i_1, (ip (obU (I k))) (obU (J k)))
  have o k : ip (obU (I k)) (obU (J k)) = dl (I k) (J k) := onU F _ (mem_range.2 (a k)) _ (mem_range.2 (b k))
  refine sum_congr rfl fun i _ => ?_
  --> i : Fin 6;  x✝ : i ∈ univ
  --> ⊢ h2 (I i) (J i) * ∏ k ∈ univ.erase i, dl (I k) (J k) + ∑ j < i, erU (ix (I i) (J i)) (ix (I j) (J j)) * ∏ k ∈ (univ.erase i).erase j, dl (I k) (J k) = … + …
  simp only [o, e, ← sum_mul, KE]; rw [← mul_prod_erase _ _ (mem_univ i)]; ring
lemma SP_Iio (f : Fin 6 → Fin 6 → ℝ) (h : ∀ i j, f i j = f j i) : ∑ i, ∑ j ∈ Iio i, f i j = SP f / 2 := by
  simp only [← filter_gt_eq_Iio, sum_filter]; simp [SP_eq, Fin.sum_univ_six]; grind
lemma MB_p (I J : Fin 6 → ℕ) (σ : Equiv.Perm (Fin 6)) : MB (I ∘ σ) (J ∘ σ) = MB I J := by
  simp only [MB, sum_add_distrib]
  --> ⊢ ∑ x, h2 ((I ∘ ⇑σ) x) ((J ∘ ⇑σ) x) * ∏ k ∈ univ.erase x, dl ((I ∘ ⇑σ) k) ((J ∘ ⇑σ) k) + ∑ x, ∑ j < x, erU (ix ((I ∘ ⇑σ) x) ((J ∘ ⇑σ) x)) (ix ((I ∘ ⇑σ) j) ((J ∘ ⇑σ) j)) * ∏ k ∈ (univ.erase x).erase j, dl ((I ∘ ⇑σ) k) ((J ∘ ⇑σ) k) = ∑ x, h2 (I x) (J x) * ∏ k ∈ univ.erase x, dl (I k) (J k) + ∑ x, ∑ j < x, erU (ix (I x) (J x)) (ix (I j) (J j)) * ∏ k ∈ (univ.erase x).erase j, dl (I k) (J k)
  rw [SP_Iio, SP_Iio]
  --> ⊢ … + (SP fun x j => …) / 2 = … + (SP fun x j => …) / 2
  · congr 1
    --> ⊢ ∑ x, h2 ((I ∘ ⇑σ) x) ((J ∘ ⇑σ) x) * ∏ k ∈ univ.erase x, dl ((I ∘ ⇑σ) k) ((J ∘ ⇑σ) k) = ∑ x, h2 (I x) (J x) * ∏ k ∈ univ.erase x, dl (I k) (J k)
    · refine sum_equiv σ (by simp) fun i _ => ?_; congr 1; /-> i : Fin 6;  x✝ : i ∈ univ  ⊢ ∏ k ∈ univ.erase i, dl ((I ∘ ⇑σ) k) ((J ∘ ⇑σ) k) = ∏ k ∈ univ.erase (σ i), dl (I k) (J k) -/ exact prod_equiv σ (by simp) (by simp)
    --> ⊢ (SP fun x j => erU (ix ((I ∘ ⇑σ) x) ((J ∘ ⇑σ) x)) (ix ((I ∘ ⇑σ) j) ((J ∘ ⇑σ) j)) * ∏ k ∈ (univ.erase x).erase j, dl ((I ∘ ⇑σ) k) ((J ∘ ⇑σ) k)) / 2 = (SP fun x j => erU (ix (I x) (J x)) (ix (I j) (J j)) * ∏ k ∈ (univ.erase x).erase j, dl (I k) (J k)) / 2
    congr 1; unfold SP; refine sum_equiv σ (by simp) fun i _ => sum_equiv σ (by simp) fun j _ => ?_; simp only [comp_apply]; refine congrArg _ ?_; /-> i : Fin 6;  x✝¹ : i ∈ univ;  j : Fin 6;  x✝ : j ∈ univ.erase i  ⊢ ∏ x ∈ (univ.erase i).erase j, dl (I (σ x)) (J (σ x)) = ∏ k ∈ (univ.erase (σ i)).erase (σ j), dl (I k) (J k) -/ exact prod_equiv σ (by simp) (by simp)
  --> ⊢ ∀ (i j : Fin 6), erU (ix (I i) (J i)) (ix (I j) (J j)) * ∏ k ∈ (univ.erase i).erase j, dl (I k) (J k) = erU (ix (I j) (J j)) (ix (I i) (J i)) * ∏ k ∈ (univ.erase j).erase i, dl (I k) (J k)
  all_goals intro i j; rw [erase_right_comm, erU, erU, add_comm]
def oo (t s : ℕ) (i : Fin 6) := dd t (pm s i)
lemma el_e (t u s) : el t u s = sg s * MB (fun i => dd t i) (oo u s) := by
  have e (S : Finset (Fin 6)) : ∏ k ∈ S, dl (dd t k) (oo u s k) = if ∑ k ∈ S, mis t u s k = 0 then 1 else 0 := by unfold dl; rw [prod_boole]; congr 1; /-> ⊢ (∀ i ∈ S, dd t ↑i = oo u s i) = (∑ k ∈ S, mis t u s ↑k = 0) -/ simp [mis, oo]
  have l i : mis t u s i ≤ 1 := by unfold mis; /-> ⊢ (if dd t i = dd u (pm s i) then 0 else 1) ≤ 1 -/ grind
  have a (i : Fin 6) := add_sum_erase univ (fun k : Fin 6 => mis t u s k) (mem_univ i)
  --> a : ∀ (i : Fin 6), mis t u s ↑i + ∑ x ∈ univ.erase i, mis t u s ↑x = ∑ x, mis t u s ↑x
  have b (i j : Fin 6) (h : j ∈ Iio i) := add_sum_erase (univ.erase i) (fun k : Fin 6 => mis t u s k) (a := j) (by grind)
  --> b : ∀ (i j : Fin 6), j ∈ Iio i → mis t u s ↑j + ∑ x ∈ (univ.erase i).erase j, mis t u s ↑x = ∑ x ∈ univ.erase i, mis t u s ↑x
  simp only [el, MB, e, Finset.sum_range (n := 6)]
  generalize ∑ k : Fin 6, mis t u s k = c at *
  --> c : ℕ;  a : ∀ (i : Fin 6), mis t u s ↑i + ∑ x ∈ univ.erase i, mis t u s ↑x = c  ⊢ (long)
  split_ifs with h
  --> h : 2 < c
  --> ⊢ 0 = sg s * ∑ x, ((h2 (dd t ↑x) (oo u s x) * if ∑ k ∈ univ.erase x, mis t u s ↑k = 0 then 1 else 0) + ∑ x_1 < x, erU (ix (dd t ↑x) (oo u s x)) (ix (dd t ↑x_1) (oo u s x_1)) * if ∑ k ∈ (univ.erase x).erase x_1, mis t u s ↑k = 0 then 1 else 0)
  · rw [sum_eq_zero, mul_zero]; intro i _; have := a i; have := l i
    --> i : Fin 6;  a✝ : i ∈ univ;  this✝ : mis t u s ↑i + ∑ x ∈ univ.erase i, mis t u s ↑x = c
    --> this : mis t u s ↑i ≤ 1
    --> ⊢ ((h2 (dd t ↑i) (oo u s i) * if ∑ k ∈ univ.erase i, mis t u s ↑k = 0 then 1 else 0) + ∑ x < i, erU (ix (dd t ↑i) (oo u s i)) (ix (dd t ↑x) (oo u s x)) * if ∑ k ∈ (univ.erase i).erase x, mis t u s ↑k = 0 then 1 else 0) = 0
    rw [if_neg (by omega), sum_eq_zero]; /-> ⊢ h2 (dd t ↑i) (oo u s i) * 0 + 0 = 0 -/ simp
    --> ⊢ ∀ x ∈ Iio i, (… * …) = 0
    intro j hj; have := b i j hj; have := l j; /-> j : Fin 6;  hj : j ∈ Iio i;  this✝ : mis t u s ↑j + ∑ x ∈ (univ.erase i).erase j, mis t u s ↑x = ∑ x ∈ univ.erase i, mis t u s ↑x;  this : mis t u s ↑j ≤ 1  ⊢ (erU (ix (dd t ↑i) (oo u s i)) (ix (dd t ↑j) (oo u s j)) * if ∑ k ∈ (univ.erase i).erase j, mis t u s ↑k = 0 then 1 else 0) = 0 -/ rw [if_neg (by omega), mul_zero]
  --> h : ¬2 < c  ⊢ (long)
  congr 1; refine sum_congr rfl fun i _ => ?_; have := a i
  --> i : Fin 6;  x✝ : i ∈ univ;  this : mis t u s ↑i + ∑ x ∈ univ.erase i, mis t u s ↑x = c
  --> ⊢ ((if c = mis t u s ↑i then h2 (dd t ↑i) (dd u (pm s ↑i)) else 0) + ∑ x ∈ range ↑i, if c = mis t u s ↑i + mis t u s x then erU (ix (dd t ↑i) (dd u (pm s ↑i))) (ix (dd t x) (dd u (pm s x))) else 0) = (h2 (dd t ↑i) (oo u s i) * if ∑ k ∈ univ.erase i, mis t u s ↑k = 0 then 1 else 0) + ∑ x < i, erU (ix (dd t ↑i) (oo u s i)) (ix (dd t ↑x) (oo u s x)) * if ∑ k ∈ (univ.erase i).erase x, mis t u s ↑k = 0 then 1 else 0
  simp only [mul_ite, mul_one, mul_zero]; congr 1
  --> ⊢ … = if … then h2 (dd t ↑i) (oo u s i) else 0
  · exact if_congr (by omega) rfl rfl
  --> ⊢ (∑ x ∈ range ↑i, …) = ∑ x < i, if … then erU (ix (dd t ↑i) (oo u s i)) (ix (dd t ↑x) (oo u s x)) else 0
  rw [← Nat.Iio_eq_range, ← Fin.map_valEmbedding_Iio, sum_map]; refine sum_congr rfl fun j hj => ?_
  --> j : Fin 6;  hj : j ∈ Iio i
  --> ⊢ (if c = mis t u s ↑i + mis t u s (Fin.valEmbedding j) then erU (ix (dd t ↑i) (dd u (pm s ↑i))) (ix (dd t (Fin.valEmbedding j)) (dd u (pm s (Fin.valEmbedding j)))) else 0) = if ∑ k ∈ (univ.erase i).erase j, mis t u s ↑k = 0 then erU (ix (dd t ↑i) (oo u s i)) (ix (dd t ↑j) (oo u s j)) else 0
  have := b i j hj; /-> this : mis t u s ↑j + ∑ x ∈ (univ.erase i).erase j, mis t u s ↑x = ∑ x ∈ univ.erase i, mis t u s ↑x -/ exact if_congr (by simp only [Fin.valEmbedding_apply]; omega) rfl rfl
lemma upper (F : Facts) : ∃ g, Sy.IsState g ∧ Sy.energy g < UB := by
  have pe r (h : r < 36) : ∃ σ : Equiv.Perm (Fin 6), ∀ i : Fin 6, pm r i = σ i :=
    ⟨.ofBijective (fun i => ⟨pm r i, (F.f3 r h i i.2).1⟩) (Finite.injective_iff_bijective.1 fun i j e => Fin.ext (((F.f3 r h i i.2).2 j j.2).resolve_right (by simpa using e))), fun _ => rfl⟩
  have inv {r} (h : r < 36) {σ : Equiv.Perm (Fin 6)} (e : ∀ i : Fin 6, pm r i = σ i) t (K : (Fin 6 → ℕ) → ℝ) :
      ∑ s ∈ range 36, sg s * K (oo t s ∘ σ) = sg r * ∑ s ∈ range 36, sg s * K (oo t s) := by
    have f s (l : s ∈ range 36) := F.f4 r h s (mem_range.1 l)
    --> f : ∀ s ∈ range 36, mu s r < 36 ∧ sg s = sg r * sg (mu s r) ∧ (∀ i < 6, pm (mu s r) i = pm s (pm r i)) ∧ ∀ t < 36, s = t ∨ mu s r ≠ mu t r
    have m : Set.MapsTo (mu · r) (range 36) (range 36) := fun s l => mem_range.2 (f s l).1
    have j : Set.InjOn (mu · r) (range 36) := fun s l u k e => ((f s l).2.2.2 u (mem_range.1 k)).resolve_right (not_not.2 e)
    rw [mul_sum]; refine sum_nbij (mu · r) m j (surjOn_of_injOn_of_card_le _ m j le_rfl) fun s l => ?_
    --> s : ℕ;  l : s ∈ range 36  ⊢ sg s * K (oo t s ∘ ⇑σ) = sg r * (sg (mu s r) * K (oo t (mu s r)))
    rw [← mul_assoc, ← (f s l).2.1]; congr 2; ext i; /-> i : Fin 6  ⊢ (oo t s ∘ ⇑σ) i = oo t (mu s r) i -/ simp [oo, (f s l).2.2.1 i i.2, e]
  let S := range nD ×ˢ range 36
  let c (a : ℕ × ℕ) := dc a.1 * sg a.2
  let f (x : X6) := ∑ a ∈ S, c a * PO (oo a.1 a.2) x
  have s : Sm f := by
    simp only [f, PO, PR, obU, lc_a, gg, gH_a, G, d2]
    --> ⊢ Sm fun x => ∑ x_1 ∈ S, c x_1 * ∏ k, ∑ x_2 ∈ range nU, CU (oo x_1.1 x_1.2 k) x_2 * rexp (-(ga (bU x_2) * ∑ x_3, ((x k).ofLp x_3 - gc (bU x_2) x_3) ^ 2))
    exact ContDiff.sum fun a _ => contDiff_const.mul (contDiff_prod fun k _ => by fun_prop)
  have D i k x : pD i k f x = ∑ a ∈ S, c a * PO' i k (oo a.1 a.2) x := by
    have := pD_e (s.differentiable (by simp)) i k x (x i); simp only [update_eq_self] at this
    --> this : HasDerivAt (fun t => f (update x i (x i + t • ek k))) (pD i k f x) 0
    refine this.unique (HasDerivAt.fun_sum fun a _ => .const_mul _ ?_)
    --> a : ℕ × ℕ;  x✝ : a ∈ S
    --> ⊢ HasDerivAt (fun t => PO (oo a.1 a.2) (update x i (x i + t • ek k))) (PO' i k (oo a.1 a.2) x) 0
    refine (((lc_m fun _ => gw_m _ : oW _ ∈ DW) k (x i)).mul_const _).congr_of_eventuallyEq (.of_forall fun t => ?_)
    --> t : ℝ
    --> ⊢ … t = (fun y => (lc nU (CU (oo a.1 a.2 i)) fun i => gw (bU i)).1 (x i + y • ek k) * ∏ l ∈ univ.erase i, (obU (oo a.1 a.2 l)) (x l)) t
    simp only [PO, PR]; rw [← mul_prod_erase _ _ (mem_univ i), update_self, lc_1]; refine congrArg _ ?_
    --> ⊢ ∏ x_1 ∈ univ.erase i, (obU (oo a.1 a.2 x_1)) (update x i (x i + t • ek k) x_1) = …
    exact prod_congr rfl fun l h => by rw [update_of_ne (ne_of_mem_erase h)]
  have sq (u : ℕ × ℕ → ℝ) : (∑ a ∈ S, c a * u a) ^ 2 = ∑ a ∈ S, ∑ b ∈ S, c a * c b * (u a * u b) := by rw [sq, sum_mul_sum]; /-> ⊢ ∑ i ∈ S, ∑ j ∈ S, c i * u i * (c j * u j) = ∑ a ∈ S, ∑ b ∈ S, c a * c b * (u a * u b) -/ dsum
  have lt a (h : a ∈ S) i : oo a.1 a.2 i < mU := by
    simp only [S, mem_product, mem_range] at h; /-> h : a.1 < nD ∧ a.2 < 36 -/ exact F.f2 _ h.1 _ (F.f3 _ h.2 i i.2).1
  refine cutoff (U := UB) s (fun i j n m x => ?_) ((HI.sq S c _ fun a _ b _ => hPO (oo a.1 a.2) (oo b.1 b.2)).f fun x => by simp only [f, sq]).i
    (fun i k => ((HI.sq S c _ fun a _ b _ => hPO' i k (oo a.1 a.2) (oo b.1 b.2)).f fun x => by rw [D, sq]).i)
    ((HI.sq S c _ fun a x b y => hMB F (lt a x) (lt b y)).f fun x => ?_) ?_
  --> i j : Fin 6;  n : i ≠ j;  m : ↑i < 3 ↔ ↑j < 3;  x : Fin 6 → Space  ⊢ f (x ∘ ⇑(Equiv.swap i j)) = -f x
  · obtain ⟨h, g, e⟩ := ((F.f5 i i.2 j j.2).resolve_left (by omega)).resolve_left (by omega)
    --> h : sw ↑i ↑j < 36;  g : sg (sw ↑i ↑j) = -1
    --> e : ∀ k < 6, pm (sw ↑i ↑j) k = if k = ↑i then ↑j else if k = ↑j then ↑i else k
    simp only [f, S, c, sum_product, mul_assoc, ← mul_sum, ← sum_neg_distrib (s := range nD)]; refine sum_congr rfl fun t _ => ?_
    --> t : ℕ;  x✝ : t ∈ range nD
    --> ⊢ dc t * ∑ i_1 ∈ range 36, sg i_1 * PO (oo t i_1) (x ∘ ⇑(Equiv.swap i j)) = -(dc t * ∑ i ∈ range 36, sg i * PO (oo t i) x)
    have := inv h (σ := .swap i j) (fun k => by rw [e k k.2, Equiv.swap_apply_def]; grind) t (PO · x)
    --> this : ∑ s ∈ range 36, sg s * PO (oo t s ∘ ⇑(Equiv.swap i j)) x = sg (sw ↑i ↑j) * ∑ s ∈ range 36, sg s * PO (oo t s) x
    rw [g, neg_one_mul] at this; rw [← mul_neg, ← this]; refine congrArg _ (sum_congr rfl fun s _ => congrArg _ ?_); unfold PO PR
    --> this : ∑ s ∈ range 36, sg s * PO (oo t s ∘ ⇑(Equiv.swap i j)) x = -∑ s ∈ range 36, sg s * PO (oo t s) x
    --> s : ℕ;  x✝ : s ∈ range 36
    --> ⊢ ∏ k, ((fun k => obU (oo t s k)) k) ((x ∘ ⇑(Equiv.swap i j)) k) = ∏ k, ((fun k => obU ((oo t s ∘ ⇑(Equiv.swap i j)) k)) k) (x k)
    exact prod_equiv (.swap i j) (by simp) (by simp)
  --> x : X6
  --> ⊢ ED f x - UB * f x ^ 2 = ∑ a ∈ S, ∑ b ∈ S, c a * c b * (∑ i, ∑ k, PO' i k (oo a.1 a.2) x * PO' i k (oo b.1 b.2) x / 2 + (VT x - UB) * (PO (oo a.1 a.2) x * PO (oo b.1 b.2) x))
  · rw [ED, add_sub_assoc, ← sub_mul]; simp only [D]; simp only [f, sq, Fin.sum_univ_six, Fin.sum_univ_three]; clear_value S c; dsum
  --> ⊢ ∑ a ∈ S, ∑ b ∈ S, c a * c b * MB (oo a.1 a.2) (oo b.1 b.2) < 0
  have key t u : ∑ r ∈ range 36, ∑ s ∈ range 36, sg r * sg s * MB (oo t r) (oo u s) = 36 * ∑ s ∈ range 36, el t u s := by
    rw [sum_congr rfl (g := fun _ => ∑ s ∈ range 36, el t u s)]; /-> ⊢ ∑ x ∈ range 36, ∑ s ∈ range 36, el t u s = 36 * ∑ s ∈ range 36, el t u s -/ simp
    --> ⊢ ∀ x ∈ range 36, ∑ s ∈ range 36, sg x * sg s * MB (oo t x) (oo u s) = ∑ s ∈ range 36, el t u s
    intro r h; obtain ⟨σ, e⟩ := pe r (mem_range.1 h)
    --> r : ℕ;  h : r ∈ range 36;  σ : Equiv.Perm (Fin 6);  e : ∀ (i : Fin 6), pm r ↑i = ↑(σ i)
    --> ⊢ ∑ s ∈ range 36, sg r * sg s * MB (oo t r) (oo u s) = ∑ s ∈ range 36, el t u s
    simp only [mul_assoc, ← mul_sum, el_e]; rw [← inv (mem_range.1 h) e]; rsum
    --> x✝ : x✝¹ ∈ range 36
    --> ⊢ sg x✝¹ * MB (oo t r) (oo u x✝¹ ∘ ⇑σ) = sg x✝¹ * MB (fun i => dd t ↑i) (oo u x✝¹)
    rw [← MB_p _ (oo u _) σ]; /-> ⊢ sg x✝¹ * MB (oo t r) (oo u x✝¹ ∘ ⇑σ) = sg x✝¹ * MB ((fun i => dd t ↑i) ∘ ⇑σ) (oo u x✝¹ ∘ ⇑σ) -/ rw [show oo t r = (fun i : Fin 6 => dd t i) ∘ σ by ext i; /-> i : Fin 6  ⊢ oo t r i = ((fun i => dd t ↑i) ∘ ⇑σ) i -/ simp [oo, e]]
  refine lt_of_eq_of_lt ?_ (mul_neg_of_pos_of_neg (by norm_num : (0:ℝ) < 36) F.f7)
  --> ⊢ … = 36 * ∑ u ∈ range nD, dc u * ∑ t ∈ range nD, if 2 < ∑ i ∈ range 6, ab u (i / 3) (dd t i) then 0 else dc t * ∑ s ∈ range 36, el t u s
  trans ∑ t ∈ range nD, ∑ u ∈ range nD, dc t * dc u * (36 * ∑ s ∈ range 36, el t u s)
  --> ⊢ … = ∑ t ∈ range nD, ∑ u ∈ range nD, dc t * dc u * (36 * ∑ s ∈ range 36, el t u s)
  · simp only [← key, S, c, sum_product]; rsum; rw [sum_comm]; /-> x✝¹ : ℕ;  x✝ : x✝¹ ∈ range nD  ⊢ ∑ y ∈ range nD, ∑ x ∈ range 36, ∑ x_1 ∈ range 36, dc x✝¹ * sg x * (dc y * sg x_1) * MB (oo x✝¹ x) (oo y x_1) = ∑ x ∈ range nD, dc x✝¹ * dc x * ∑ r ∈ range 36, ∑ s ∈ range 36, sg r * sg s * MB (oo x✝¹ r) (oo x s) -/ dsum
  --> ⊢ ∑ t ∈ range nD, ∑ u ∈ range nD, dc t * dc u * (36 * ∑ s ∈ range 36, el t u s) = …
  rw [sum_comm, mul_sum]; refine sum_congr rfl fun u hu => ?_; rw [mul_sum, mul_sum]; refine sum_congr rfl fun t _ => ?_
  --> u : ℕ;  hu : u ∈ range nD;  t : ℕ;  x✝ : t ∈ range nD  ⊢ … = 36 * (dc u * …)
  split_ifs with h; swap; /-> h : ¬2 < ∑ i ∈ range 6, ab u (i / 3) (dd t i)  ⊢ dc t * dc u * (36 * ∑ s ∈ range 36, el t u s) = 36 * (dc u * (dc t * ∑ s ∈ range 36, el t u s)) -/ ring
  --> h : 2 < ∑ i ∈ range 6, ab u (i / 3) (dd t i)
  --> ⊢ dc t * dc u * (36 * ∑ s ∈ range 36, el t u s) = 36 * (dc u * 0)
  rw [sum_eq_zero]; /-> ⊢ dc t * dc u * (36 * 0) = 36 * (dc u * 0) -/ simp
  --> ⊢ ∀ x ∈ range 36, el t u x = 0
  intro s hs; refine if_pos (h.trans_le (sum_le_sum fun i l => ?_))
  --> s : ℕ;  hs : s ∈ range 36;  i : ℕ;  l : i ∈ range 6  ⊢ ab u (i / 3) (dd t i) ≤ mis t u s i
  unfold mis; split_ifs with e
  --> e : dd t i = dd u (pm s i)  ⊢ ab u (i / 3) (dd t i) ≤ 0
  · rw [e, F.f6 u (mem_range.1 hu) s (mem_range.1 hs) i (mem_range.1 l)]
  --> e : ¬dd t i = dd u (pm s i)  ⊢ ab u (i / 3) (dd t i) ≤ 1
  · unfold ab; /-> ⊢ (if dd u (3 * (i / 3)) = dd t i ∨ dd u (3 * (i / 3) + 1) = dd t i ∨ dd u (3 * (i / 3) + 2) = dd t i then 0 else 1) ≤ 1 -/ split_ifs <;> simp
def VS (n : ℕ) (w a : ℕ → ℝ) (c : ℕ → ℕ) (x : Space) := ∑ t ∈ range n, w t * G (a t) (nX (c t)) x
lemma VSb {n w c} {a : ℕ → ℝ} (h : ∀ t, 0 ≤ a t) : ∃ C, ∀ x, ‖VS n w a c x‖ ≤ C :=
  ⟨_, fun x => norm_sum_le_of_le _ fun t _ => norm_mul_le_of_le le_rfl (Gb (h t) _ x)⟩
lemma VSc {n w a c} : Continuous (VS n w a c) := by unfold VS; /-> ⊢ Continuous fun x => ∑ t ∈ range n, w t * G (a t) (nX (c t)).ofLp x -/ fun_prop
def mL_ {g : Space → ℝ} (c : Continuous g) (b : ∃ C, ∀ x, ‖g x‖ ≤ C) : H1 →ₗ[ℝ] H1 where
  toFun f := mb f c b
  map_add' _ _ := by ext; /-> x✝ : Space  ⊢ (mb (x✝² + x✝¹) c b) x✝ = (mb x✝² c b + mb x✝¹ c b) x✝ -/ simp [mul_add]
  map_smul' _ _ := by ext; /-> x✝ : Space  ⊢ (mb (x✝² • x✝¹) c b) x✝ = ((RingHom.id ℝ) x✝² • mb x✝¹ c b) x✝ -/ simp [mul_left_comm]
abbrev BF := W →ₗ[ℝ] W →ₗ[ℝ] ℝ
def bf (k : ℝ) (V : H1 →ₗ[ℝ] H1) : BF := LinearMap.mk₂ ℝ (fun u v => k / 2 * KE u v + ip u.1 (V v.1))
  (by intros; simp [KE, sum_add_distrib]; ring) (by intros; simp [KE, ← mul_sum]; ring) (by intros; simp [KE, sum_add_distrib]; ring) (by intros; simp [KE, ← mul_sum]; /-> m✝ n✝ : W  ⊢ k / 2 * (c✝ * ∑ i, (ip (m✝.2 i)) (n✝.2 i)) + c✝ * (ip m✝.1) (V n✝.1) = c✝ * (k / 2 * ∑ i, (ip (m✝.2 i)) (n✝.2 i) + (ip m✝.1) (V n✝.1)) -/ ring)
lemma bf_a (k V u v) : bf k V u v = k / 2 * KE u v + ip u.1 (V v.1) := rfl
lemma bf_g (k V i) {u} (h : u ∈ DW) : bf k V u (gw i) = ip u.1 (k • gl i + V (gg i)) := by
  rw [bf_a, show KE u (gw i) = _ from gKE _ _ h]; simp [gl, gw_1]; /-> ⊢ k / 2 * (2 * (ip u.1) (gL ⋯ (gc i))) = k * (ip u.1) (gL ⋯ (gc i)) -/ ring
lemma g3_e {p c : ℝ} (h : 0 < p + c) (d) : P3 * g3 p c d = rexp (-(p * c / (p + c) * d)) * m0 (p + c) := by
  simp only [P3, g3, m0, sqrt_div pi_pos.le]; /-> ⊢ π * √π * (rexp (-(p * c / (p + c) * d)) / ((p + c) * √(p + c))) = rexp (-(p * c / (p + c) * d)) * (π / (p + c) * (√π / √(p + c))) -/ field_simp
lemma h3 (i j) {c} (h : 0 ≤ c) (C) : HI (fun x => gg i x * gg j x * G c C x) (pk i j * (P3 * g3 (ga i + ga j) c (d2 (pC i j) C))) := by
  have q := add_pos_of_pos_of_nonneg (gap2 i j) h
  --> q : 0 < ga i + ga j + c
  rw [g3_e q]; /-> ⊢ HI … (pk i j * (rexp (-((ga i + ga j) * c / (ga i + ga j + c) * d2 (pC i j) C)) * m0 (ga i + ga j + c))) -/ exact (((gm0 q _).mul _).mul _).f fun x => by rw [gg2, mul_assoc, GG (gap2 i j).le h]
lemma h3l (i j l) {c} (h : 0 ≤ c) (C : V3) : HI (fun x => gg i x * gg j x * G c C x * lq l x) (pk i j * (P3 * g3 (ga i + ga j) c (d2 (pC i j) C)) *
    lap (ga i + ga j + c) (mid (ga i + ga j) c (pC i j) C 0) (mid (ga i + ga j) c (pC i j) C 1) (mid (ga i + ga j) c (pC i j) C 2) l) := by
  have q := add_pos_of_pos_of_nonneg (gap2 i j) h
  --> q : 0 < ga i + ga j + c
  rw [g3_e q]; refine ((gm1 q (mid (ga i + ga j) c (pC i j) C) (gc l) (-2 * ga l ^ 2) (3 * ga l)).mul (pk i j * rexp (-((ga i + ga j) * c / (ga i + ga j + c) * d2 (pC i j) C)))).cg (fun x => ?_) ?_
  --> x : Space
  --> ⊢ … = pk i j * rexp (-((ga i + ga j) * c / (ga i + ga j + c) * d2 (pC i j) C)) * ((-2 * ga l ^ 2 * d2 x.ofLp (gc l) + 3 * ga l) * G (ga i + ga j + c) (mid (ga i + ga j) c (pC i j) C) x)
  · rw [gg2, mul_assoc (pk i j), GG (gap2 i j).le h, lq]; /-> ⊢ pk i j * (… * …) * (-2 * ga l ^ 2 * d2 x.ofLp (gc l) + 3 * ga l) = pk i j * rexp (-((ga i + ga j) * c / (ga i + ga j + c) * d2 (pC i j) C)) * ((-2 * ga l ^ 2 * d2 x.ofLp (gc l) + 3 * ga l) * G (ga i + ga j + c) (mid (ga i + ga j) c (pC i j) C) x) -/ ring
  --> ⊢ pk i j * (rexp (-((ga i + ga j) * c / (ga i + ga j + c) * d2 (pC i j) C)) * m0 (ga i + ga j + c)) * … = pk i j * rexp (-((ga i + ga j) * c / (ga i + ga j + c) * d2 (pC i j) C)) * (m0 (ga i + ga j + c) * (-2 * ga l ^ 2 * (3 / (2 * (ga i + ga j + c)) + d2 (mid (ga i + ga j) c (pC i j) C) (gc l)) + 3 * ga l))
  rw [lap, ds_e, sqr_e, show ∀ v : V3, ![v 0, v 1, v 2] = v from fun v => by ext k; fin_cases k <;> rfl]; generalize ga i + ga j + c = q; /-> q : ℝ  ⊢ pk i j * (rexp (-((ga i + ga j) * c / q * d2 (pC i j) C)) * m0 q) * (3 * ga l - 2 * ga l ^ 2 * (1.5 / q + …)) = pk i j * rexp (-((ga i + ga j) * c / q * d2 (pC i j) C)) * (m0 q * (-2 * ga l ^ 2 * (3 / (2 * q) + d2 (mid (ga i + ga j) c (pC i j) C) (gc l)) + 3 * ga l)) -/ ring
lemma hll (i j) : HI (fun x => gl i x * gl j x) (ll i j) :=
  ((g2d_ (gap2 i j) (pC i j) (gc i) (gc j) (-2 * ga i ^ 2) (3 * ga i) (-2 * ga j ^ 2) (3 * ga j)).mul (pk i j)).cg
    (fun x => by rw [gl_a, gl_a, mul_mul_mul_comm, gg2, lq, lq]; /-> ⊢ (-2 * ga i ^ 2 * d2 x.ofLp (gc i) + 3 * ga i) * (-2 * ga j ^ 2 * d2 x.ofLp (gc j) + 3 * ga j) * (pk i j * G (ga i + ga j) (pC i j) x) = pk i j * ((-2 * ga i ^ 2 * d2 x.ofLp (gc i) + 3 * ga i) * (-2 * ga j ^ 2 * d2 x.ofLp (gc j) + 3 * ga j) * G (ga i + ga j) (pC i j) x) -/ ring)
    (by simp only [ll, ov, lap, ds_e, pC_e, gd_e, mz_e, sqr_e]; generalize ga i + ga j = p; ring)
lemma th_sum (n) (f : ℕ → ℕ → ℝ) : S2 n f = ∑ t ∈ range n, ∑ s ∈ range (t + 1), th t s * (f t s + f s t) := by
  rw [tri_sum]; rsum; rw [sum_range_succ]; congr 1
  --> x✝ : x✝¹ ∈ range n
  --> ⊢ ∑ l ∈ range x✝¹, (f x✝¹ l + f l x✝¹) = ∑ x ∈ range x✝¹, th x✝¹ x * (f x✝¹ x + f x x✝¹)
  · exact sum_congr rfl fun l h => by simp [th, (mem_range.1 h).ne']
  --> x✝ : x✝¹ ∈ range n  ⊢ f x✝¹ x✝¹ = th x✝¹ x✝¹ * (f x✝¹ x✝¹ + f x✝¹ x✝¹)
  simp [th]; /-> ⊢ f x✝¹ x✝¹ = 0.5 * (f x✝¹ x✝¹ + f x✝¹ x✝¹) -/ ring
lemma find (r : ℕ → ℝ) (n) (x : ℝ) : x ≤ r 0 ∨ r n ≤ x ∨ ∃ i < n, r i ≤ x ∧ x ≤ r (i + 1) := by
  induction n with
  | zero => grind
  | succ n ih =>
    rcases ih with h | h | ⟨i, l, h⟩
    · tauto
    · rcases le_total (r (n + 1)) x with k | k; tauto; exact .inr (.inr ⟨n, by omega, h, k⟩)
    · exact .inr (.inr ⟨i, by omega, h⟩)
lemma vaF0 (t) : 0 ≤ vaF t := by unfold vaF; /-> ⊢ 0 ≤ if t < 3 then 1e-3 * ↑t else |raF (t - 3)| -/ positivity
def VF := VS nvF vwF vaF vnF
def MVF : H1 →ₗ[ℝ] H1 := mL_ (g := VF) VSc (VSb vaF0)
lemma MVF_a (f x) : MVF f x = VF x * f x := rfl
def QfF := bf kaF MVF
def IF (i : ℕ) : H1 := kaF • gl i + MVF (gg i)
lemma QfF_g (i) {u} (h : u ∈ DW) : QfF u (gw i) = ip u.1 (IF i) := bf_g _ _ _ h
lemma QfF_s (u v) : QfF u v = QfF v u := by simp only [QfF, bf_a, KE, ip_def, MVF_a, mul_comm, mul_left_comm]
lemma IF_s (i j) : ip (IF i) (gg j) = ip (gg i) (IF j) := by rw [ipc, ← gw_1, ← gw_1, ← QfF_g _ (gw_m _), ← QfF_g _ (gw_m _), QfF_s]
lemma AF_e (i j) : AF i j = ip (gg i) (IF j) := by
  refine ((((hkin i j).mul kaF).add (HI.sum (range nvF) fun t _ => (h3 i j (vaF0 t) (nX (vnF t))).mul (vwF t))).cg (fun x => ?_) ?_).e.symm
  --> x : Space
  --> ⊢ (gg i) x * (IF j) x = kaF * ((gg i) x * (gl j) x) + ∑ i_1 ∈ range nvF, vwF i_1 * ((gg i) x * (gg j) x * G (vaF i_1) (nX (vnF i_1)).ofLp x)
  · simp only [IF, add_a, smul_a, MVF_a, VF, VS, mul_add]; /-> ⊢ (gg i) x * (kaF * (gl j) x) + (gg i) x * ((∑ x_1 ∈ range nvF, vwF x_1 * G (vaF x_1) (nX (vnF x_1)).ofLp x) * (gg j) x) = kaF * ((gg i) x * (gl j) x) + ∑ x_1 ∈ range nvF, vwF x_1 * ((gg i) x * (gg j) x * G (vaF x_1) (nX (vnF x_1)).ofLp x) -/ congr 1 <;> dsum
  --> ⊢ AF i j = kaF * kin i j + ∑ i_1 ∈ range nvF, vwF i_1 * (pk i j * (P3 * g3 (ga i + ga j) (vaF i_1) (d2 (pC i j) (nX (vnF i_1)).ofLp)))
  simp only [AF, dn_e, pC_e]; congr 1; /-> ⊢ pk i j * P3 * ∑ x ∈ range nvF, vwF x * g3 (ga i + ga j) (vaF x) (d2 (pC i j) (nX (vnF x)).ofLp) = ∑ x ∈ range nvF, vwF x * (pk i j * (P3 * g3 (ga i + ga j) (vaF x) (d2 (pC i j) (nX (vnF x)).ofLp))) -/ dsum
lemma AAF_e (i j) : AAF i j = ip (IF i) (IF j) := by
  have q x : VF x * VF x = ∑ t ∈ range nvF, ∑ s ∈ range (t + 1), qwF t s * G (qaF t s) (fun k => qxF t s k) x := by
    rw [VF, VS, sum_mul_sum]; refine (th_sum _ _).trans (sum_congr rfl fun t _ => sum_congr rfl fun s _ => ?_)
    --> t : ℕ;  x✝¹ : t ∈ range nvF;  s : ℕ;  x✝ : s ∈ range (t + 1)
    --> ⊢ th t s * (vwF t * G (vaF t) (nX (vnF t)).ofLp x * (vwF s * G (vaF s) (nX (vnF s)).ofLp x) + vwF s * G (vaF s) (nX (vnF s)).ofLp x * (vwF t * G (vaF t) (nX (vnF t)).ofLp x)) = …
    have := GG (vaF0 t) (vaF0 s) (nX (vnF t)) (nX (vnF s)) x
    --> this : G (vaF t) (nX (vnF t)).ofLp x * G (vaF s) (nX (vnF s)).ofLp x = rexp (-(vaF t * vaF s / (vaF t + vaF s) * d2 (nX (vnF t)).ofLp (nX (vnF s)).ofLp)) * G (vaF t + vaF s) (mid (vaF t) (vaF s) (nX (vnF t)).ofLp (nX (vnF s)).ofLp) x
    have a : (fun k : Fin 3 => qxF t s k) = mid (vaF t) (vaF s) (nX (vnF t)) (nX (vnF s)) := by ext k; /-> k : Fin 3  ⊢ qxF t s ↑k = mid (vaF t) (vaF s) (nX (vnF t)).ofLp (nX (vnF s)).ofLp k -/ by_cases h : vaF t + vaF s = 0 <;> simp [qxF, qaF, mid, nX, h]
    have b : qwF t s = 2 * th t s * vwF t * vwF s * rexp (-(vaF t * vaF s / (vaF t + vaF s) * d2 (nX (vnF t)) (nX (vnF s)))) := by by_cases h : vaF t + vaF s = 0 <;> simp [qwF, qaF, nn_e, h]
    rw [a, b, qaF]; /-> ⊢ … = 2 * th t s * vwF t * vwF s * rexp (-(vaF t * vaF s / (vaF t + vaF s) * d2 (nX (vnF t)).ofLp (nX (vnF s)).ofLp)) * G (vaF t + vaF s) (mid (vaF t) (vaF s) (nX (vnF t)).ofLp (nX (vnF s)).ofLp) x -/ linear_combination 2 * th t s * vwF t * vwF s * this
  have A : HI (fun x => gg i x * gg j x * (lq i x + lq j x) * VF x) (pk i j * P3 * ∑ t ∈ range nvF, vwF t * lvF (ga i + ga j) (pc i j 0) (pc i j 1) (pc i j 2) i j t) :=
    (HI.sum (range nvF) fun t _ => ((h3l i j i (vaF0 t) (nX (vnF t))).add (h3l i j j (vaF0 t) (nX (vnF t)))).mul (vwF t)).cg (fun x => by rw [VF, VS]; /-> x : Space  ⊢ (gg i) x * (gg j) x * (lq i x + lq j x) * ∑ t ∈ range nvF, vwF t * G (vaF t) (nX (vnF t)).ofLp x = ∑ i_1 ∈ range nvF, vwF i_1 * ((gg i) x * (gg j) x * G (vaF i_1) (nX (vnF i_1)).ofLp x * lq i x + (gg i) x * (gg j) x * G (vaF i_1) (nX (vnF i_1)).ofLp x * lq j x) -/ dsum)
      (by rw [mul_sum]; rsum; simp only [lvF, dn_e, pC_e, mid]; simp [pC, nX]; /-> x✝ : x✝¹ ∈ range nvF  ⊢ (long) -/ ring)
  have B : HI (fun x => gg i x * gg j x * (VF x * VF x)) (pk i j * P3 * ∑ t ∈ range nvF, ∑ s ∈ range (t + 1), qwF t s * g3 (ga i + ga j) (qaF t s) (sqr (pc i j 0 - qxF t s 0) + sqr (pc i j 1 - qxF t s 1) + sqr (pc i j 2 - qxF t s 2))) :=
    (HI.sum (range nvF) fun t _ => HI.sum (range (t + 1)) fun s _ => (h3 i j (c := qaF t s) (add_nonneg (vaF0 t) (vaF0 s)) fun k => qxF t s k).mul (qwF t s)).cg (fun x => by rw [q]; /-> x : Space  ⊢ (gg i) x * (gg j) x * ∑ t ∈ range nvF, ∑ s ∈ range (t + 1), qwF t s * G (qaF t s) (fun k => qxF t s ↑k) x = ∑ i_1 ∈ range nvF, ∑ i_2 ∈ range (i_1 + 1), qwF i_1 i_2 * ((gg i) x * (gg j) x * G (qaF i_1 i_2) (fun k => qxF i_1 i_2 ↑k) x) -/ dsum)
      (by simp [d2e, sqr_e, pC]; /-> ⊢ pk i j * P3 * ∑ x ∈ range nvF, ∑ x_1 ∈ range (x + 1), qwF x x_1 * g3 (ga i + ga j) (qaF x x_1) ((pc i j 0 - qxF x x_1 0) ^ 2 + (pc i j 1 - qxF x x_1 1) ^ 2 + (pc i j 2 - qxF x x_1 2) ^ 2) = ∑ x ∈ range nvF, ∑ x_1 ∈ range (x + 1), qwF x x_1 * (pk i j * (P3 * g3 (ga i + ga j) (qaF x x_1) ((pc i j 0 - qxF x x_1 0) ^ 2 + (pc i j 1 - qxF x x_1 1) ^ 2 + (pc i j 2 - qxF x x_1 2) ^ 2))) -/ dsum)
  refine (((((hll i j).mul (kaF * kaF)).add (A.mul kaF)).add B).cg (fun x => ?_) ?_).e.symm
  --> x : Space
  --> ⊢ (IF i) x * (IF j) x = kaF * kaF * ((gl i) x * (gl j) x) + kaF * ((gg i) x * (gg j) x * (lq i x + lq j x) * VF x) + (gg i) x * (gg j) x * (VF x * VF x)
  · simp only [IF, add_a, smul_a, MVF_a, gl_a]; /-> ⊢ (kaF * (lq i x * (gg i) x) + VF x * (gg i) x) * (kaF * (lq j x * (gg j) x) + VF x * (gg j) x) = kaF * kaF * (lq i x * (gg i) x * (lq j x * (gg j) x)) + … + (gg i) x * (gg j) x * (VF x * VF x) -/ ring
  --> ⊢ AAF i j = kaF * kaF * ll i j + kaF * (pk i j * P3 * ∑ t ∈ range nvF, vwF t * lvF (ga i + ga j) (pc i j 0) (pc i j 1) (pc i j 2) i j t) + pk i j * P3 * ∑ t ∈ range nvF, ∑ s ∈ range (t + 1), qwF t s * g3 (ga i + ga j) (qaF t s) (sqr (pc i j 0 - qxF t s 0) + sqr (pc i j 1 - qxF t s 1) + sqr (pc i j 2 - qxF t s 2))
  simp only [AAF, sqr_e kaF]; /-> ⊢ kaF ^ 2 * ll i j + pk i j * P3 * (kaF * … + …) = kaF * kaF * ll i j + kaF * (pk i j * P3 * ∑ t ∈ range nvF, vwF t * lvF (ga i + ga j) (pc i j 0) (pc i j 1) (pc i j 2) i j t) + pk i j * P3 * ∑ t ∈ range nvF, ∑ s ∈ range (t + 1), qwF t s * g3 (ga i + ga j) (qaF t s) (sqr (pc i j 0 - qxF t s 0) + sqr (pc i j 1 - qxF t s 1) + sqr (pc i j 2 - qxF t s 2)) -/ ring
lemma radF_m (a) {s t : ℝ} (h : s ≤ t) : radF a t ≤ radF a s := by unfold radF; gcongr with i; split_ifs; gcongr; /-> i : ℕ;  a✝ : i ∈ range nqF;  h✝ : ¬rnF i % 4 = a  ⊢ 0 ≤ 0 -/ rfl
lemma radF_c (a s) : rcF a ≤ radF a s := le_add_of_nonneg_right (by positivity)
lemma VF_e (x : Space) : VF x = 91.875 - 122.5 * G 0.001 (nX 4) x + 30.625 * G 0.001 (nX 4) x ^ 2 - lam - ∑ a ∈ range 4, radF a (d2 x (nX a)) := by
  simp only [radF, sum_add_distrib]; rw [VF, VS, nvF, sum_range_add, sum_comm]
  --> ⊢ ∑ x_1 ∈ range 3, vwF x_1 * G (vaF x_1) (nX (vnF x_1)).ofLp x + ∑ x_1 ∈ range nqF, vwF (3 + x_1) * G (vaF (3 + x_1)) (nX (vnF (3 + x_1))).ofLp x = … - (∑ x ∈ range 4, rcF x + ∑ y ∈ range nqF, ∑ x_1 ∈ range 4, if rnF y % 4 = x_1 then |rwF y| * rexp (-(|raF y| * d2 x.ofLp (nX x_1).ofLp)) else 0)
  simp only [sum_ite_eq, mem_range, Nat.mod_lt _ (by norm_num : 0 < 4), if_true]
  --> ⊢ … = … - (∑ x ∈ range 4, rcF x + ∑ x_1 ∈ range nqF, |rwF x_1| * rexp (-(|raF x_1| * d2 x.ofLp (nX (rnF x_1 % 4)).ofLp)))
  have : G 0 (nX 4) x = 1 := by simp [G]
  have e : G (0.001 * 2) (nX 4) x = G 0.001 (nX 4) x ^ 2 := by rw [sq]; simp only [G, ← exp_add]; /-> ⊢ rexp (-(1e-3 * 2 * d2 x.ofLp (nX 4).ofLp)) = rexp (-(1e-3 * d2 x.ofLp (nX 4).ofLp) + -(1e-3 * d2 x.ofLp (nX 4).ofLp)) -/ ring_nf
  simp [sum_range_succ, vwF, vaF, vnF, this, e]; simp only [G]; /-> ⊢ 91.875 - (rcF 0 + rcF 1 + rcF 2 + rcF 3) - lam + -(122.5 * rexp (-(1e-3 * d2 x.ofLp (nX 4).ofLp))) + 30.625 * rexp (-(1e-3 * d2 x.ofLp (nX 4).ofLp)) ^ 2 + -… = 91.875 - 122.5 * rexp (-(1e-3 * d2 x.ofLp (nX 4).ofLp)) + 30.625 * rexp (-(1e-3 * d2 x.ofLp (nX 4).ofLp)) ^ 2 - lam - (rcF 0 + rcF 1 + rcF 2 + rcF 3 + ∑ x_1 ∈ range nqF, |rwF x_1| * rexp (-(|raF x_1| * d2 x.ofLp (nX (rnF x_1 % 4)).ofLp))) -/ ring
lemma vaC0 (t) : 0 ≤ vaC t := by unfold vaC; /-> ⊢ 0 ≤ if t < 2 then 1e-3 * ↑t else |raC (t - 2)| -/ positivity
def VC := VS nvC vwC vaC vnC
def MVC : H1 →ₗ[ℝ] H1 := mL_ (g := VC) VSc (VSb vaC0)
lemma MVC_a (f x) : MVC f x = VC x * f x := rfl
def QfC := bf kaC MVC
def IC (i : ℕ) : H1 := kaC • gl i + MVC (gg i)
lemma QfC_g (i) {u} (h : u ∈ DW) : QfC u (gw i) = ip u.1 (IC i) := bf_g _ _ _ h
lemma QfC_s (u v) : QfC u v = QfC v u := by simp only [QfC, bf_a, KE, ip_def, MVC_a, mul_comm, mul_left_comm]
lemma IC_s (i j) : ip (IC i) (gg j) = ip (gg i) (IC j) := by rw [ipc, ← gw_1, ← gw_1, ← QfC_g _ (gw_m _), ← QfC_g _ (gw_m _), QfC_s]
lemma AC_e (i j) : AC i j = ip (gg i) (IC j) := by
  refine ((((hkin i j).mul kaC).add (HI.sum (range nvC) fun t _ => (h3 i j (vaC0 t) (nX (vnC t))).mul (vwC t))).cg (fun x => ?_) ?_).e.symm
  --> x : Space
  --> ⊢ (gg i) x * (IC j) x = kaC * ((gg i) x * (gl j) x) + ∑ i_1 ∈ range nvC, vwC i_1 * ((gg i) x * (gg j) x * G (vaC i_1) (nX (vnC i_1)).ofLp x)
  · simp only [IC, add_a, smul_a, MVC_a, VC, VS, mul_add]; /-> ⊢ (gg i) x * (kaC * (gl j) x) + (gg i) x * ((∑ x_1 ∈ range nvC, vwC x_1 * G (vaC x_1) (nX (vnC x_1)).ofLp x) * (gg j) x) = kaC * ((gg i) x * (gl j) x) + ∑ x_1 ∈ range nvC, vwC x_1 * ((gg i) x * (gg j) x * G (vaC x_1) (nX (vnC x_1)).ofLp x) -/ congr 1 <;> dsum
  --> ⊢ AC i j = kaC * kin i j + ∑ i_1 ∈ range nvC, vwC i_1 * (pk i j * (P3 * g3 (ga i + ga j) (vaC i_1) (d2 (pC i j) (nX (vnC i_1)).ofLp)))
  simp only [AC, dn_e, pC_e]; congr 1; /-> ⊢ pk i j * P3 * ∑ x ∈ range nvC, vwC x * g3 (ga i + ga j) (vaC x) (d2 (pC i j) (nX (vnC x)).ofLp) = ∑ x ∈ range nvC, vwC x * (pk i j * (P3 * g3 (ga i + ga j) (vaC x) (d2 (pC i j) (nX (vnC x)).ofLp))) -/ dsum
lemma AAC_e (i j) : AAC i j = ip (IC i) (IC j) := by
  have q x : VC x * VC x = ∑ t ∈ range nvC, ∑ s ∈ range (t + 1), qwC t s * G (qaC t s) (fun k => qxC t s k) x := by
    rw [VC, VS, sum_mul_sum]; refine (th_sum _ _).trans (sum_congr rfl fun t _ => sum_congr rfl fun s _ => ?_)
    --> t : ℕ;  x✝¹ : t ∈ range nvC;  s : ℕ;  x✝ : s ∈ range (t + 1)
    --> ⊢ th t s * (vwC t * G (vaC t) (nX (vnC t)).ofLp x * (vwC s * G (vaC s) (nX (vnC s)).ofLp x) + vwC s * G (vaC s) (nX (vnC s)).ofLp x * (vwC t * G (vaC t) (nX (vnC t)).ofLp x)) = …
    have := GG (vaC0 t) (vaC0 s) (nX (vnC t)) (nX (vnC s)) x
    --> this : G (vaC t) (nX (vnC t)).ofLp x * G (vaC s) (nX (vnC s)).ofLp x = rexp (-(vaC t * vaC s / (vaC t + vaC s) * d2 (nX (vnC t)).ofLp (nX (vnC s)).ofLp)) * G (vaC t + vaC s) (mid (vaC t) (vaC s) (nX (vnC t)).ofLp (nX (vnC s)).ofLp) x
    have a : (fun k : Fin 3 => qxC t s k) = mid (vaC t) (vaC s) (nX (vnC t)) (nX (vnC s)) := by ext k; /-> k : Fin 3  ⊢ qxC t s ↑k = mid (vaC t) (vaC s) (nX (vnC t)).ofLp (nX (vnC s)).ofLp k -/ by_cases h : vaC t + vaC s = 0 <;> simp [qxC, qaC, mid, nX, h]
    have b : qwC t s = 2 * th t s * vwC t * vwC s * rexp (-(vaC t * vaC s / (vaC t + vaC s) * d2 (nX (vnC t)) (nX (vnC s)))) := by by_cases h : vaC t + vaC s = 0 <;> simp [qwC, qaC, nn_e, h]
    rw [a, b, qaC]; /-> ⊢ … = 2 * th t s * vwC t * vwC s * rexp (-(vaC t * vaC s / (vaC t + vaC s) * d2 (nX (vnC t)).ofLp (nX (vnC s)).ofLp)) * G (vaC t + vaC s) (mid (vaC t) (vaC s) (nX (vnC t)).ofLp (nX (vnC s)).ofLp) x -/ linear_combination 2 * th t s * vwC t * vwC s * this
  have A : HI (fun x => gg i x * gg j x * (lq i x + lq j x) * VC x) (pk i j * P3 * ∑ t ∈ range nvC, vwC t * lvC (ga i + ga j) (pc i j 0) (pc i j 1) (pc i j 2) i j t) :=
    (HI.sum (range nvC) fun t _ => ((h3l i j i (vaC0 t) (nX (vnC t))).add (h3l i j j (vaC0 t) (nX (vnC t)))).mul (vwC t)).cg (fun x => by rw [VC, VS]; /-> x : Space  ⊢ (gg i) x * (gg j) x * (lq i x + lq j x) * ∑ t ∈ range nvC, vwC t * G (vaC t) (nX (vnC t)).ofLp x = ∑ i_1 ∈ range nvC, vwC i_1 * ((gg i) x * (gg j) x * G (vaC i_1) (nX (vnC i_1)).ofLp x * lq i x + (gg i) x * (gg j) x * G (vaC i_1) (nX (vnC i_1)).ofLp x * lq j x) -/ dsum)
      (by rw [mul_sum]; rsum; simp only [lvC, dn_e, pC_e, mid]; simp [pC, nX]; /-> x✝ : x✝¹ ∈ range nvC  ⊢ (long) -/ ring)
  have B : HI (fun x => gg i x * gg j x * (VC x * VC x)) (pk i j * P3 * ∑ t ∈ range nvC, ∑ s ∈ range (t + 1), qwC t s * g3 (ga i + ga j) (qaC t s) (sqr (pc i j 0 - qxC t s 0) + sqr (pc i j 1 - qxC t s 1) + sqr (pc i j 2 - qxC t s 2))) :=
    (HI.sum (range nvC) fun t _ => HI.sum (range (t + 1)) fun s _ => (h3 i j (c := qaC t s) (add_nonneg (vaC0 t) (vaC0 s)) fun k => qxC t s k).mul (qwC t s)).cg (fun x => by rw [q]; /-> x : Space  ⊢ (gg i) x * (gg j) x * ∑ t ∈ range nvC, ∑ s ∈ range (t + 1), qwC t s * G (qaC t s) (fun k => qxC t s ↑k) x = ∑ i_1 ∈ range nvC, ∑ i_2 ∈ range (i_1 + 1), qwC i_1 i_2 * ((gg i) x * (gg j) x * G (qaC i_1 i_2) (fun k => qxC i_1 i_2 ↑k) x) -/ dsum)
      (by simp [d2e, sqr_e, pC]; /-> ⊢ pk i j * P3 * ∑ x ∈ range nvC, ∑ x_1 ∈ range (x + 1), qwC x x_1 * g3 (ga i + ga j) (qaC x x_1) ((pc i j 0 - qxC x x_1 0) ^ 2 + (pc i j 1 - qxC x x_1 1) ^ 2 + (pc i j 2 - qxC x x_1 2) ^ 2) = ∑ x ∈ range nvC, ∑ x_1 ∈ range (x + 1), qwC x x_1 * (pk i j * (P3 * g3 (ga i + ga j) (qaC x x_1) ((pc i j 0 - qxC x x_1 0) ^ 2 + (pc i j 1 - qxC x x_1 1) ^ 2 + (pc i j 2 - qxC x x_1 2) ^ 2))) -/ dsum)
  refine (((((hll i j).mul (kaC * kaC)).add (A.mul kaC)).add B).cg (fun x => ?_) ?_).e.symm
  --> x : Space
  --> ⊢ (IC i) x * (IC j) x = kaC * kaC * ((gl i) x * (gl j) x) + kaC * ((gg i) x * (gg j) x * (lq i x + lq j x) * VC x) + (gg i) x * (gg j) x * (VC x * VC x)
  · simp only [IC, add_a, smul_a, MVC_a, gl_a]; /-> ⊢ (kaC * (lq i x * (gg i) x) + VC x * (gg i) x) * (kaC * (lq j x * (gg j) x) + VC x * (gg j) x) = kaC * kaC * (lq i x * (gg i) x * (lq j x * (gg j) x)) + … + (gg i) x * (gg j) x * (VC x * VC x) -/ ring
  --> ⊢ AAC i j = kaC * kaC * ll i j + kaC * (pk i j * P3 * ∑ t ∈ range nvC, vwC t * lvC (ga i + ga j) (pc i j 0) (pc i j 1) (pc i j 2) i j t) + pk i j * P3 * ∑ t ∈ range nvC, ∑ s ∈ range (t + 1), qwC t s * g3 (ga i + ga j) (qaC t s) (sqr (pc i j 0 - qxC t s 0) + sqr (pc i j 1 - qxC t s 1) + sqr (pc i j 2 - qxC t s 2))
  simp only [AAC, sqr_e kaC]; /-> ⊢ kaC ^ 2 * ll i j + pk i j * P3 * (kaC * … + …) = kaC * kaC * ll i j + kaC * (pk i j * P3 * ∑ t ∈ range nvC, vwC t * lvC (ga i + ga j) (pc i j 0) (pc i j 1) (pc i j 2) i j t) + pk i j * P3 * ∑ t ∈ range nvC, ∑ s ∈ range (t + 1), qwC t s * g3 (ga i + ga j) (qaC t s) (sqr (pc i j 0 - qxC t s 0) + sqr (pc i j 1 - qxC t s 1) + sqr (pc i j 2 - qxC t s 2)) -/ ring
lemma radC_m (a) {s t : ℝ} (h : s ≤ t) : radC a t ≤ radC a s := by unfold radC; gcongr with i; split_ifs; gcongr; /-> i : ℕ;  a✝ : i ∈ range nqC;  h✝ : ¬rnC i % 4 = a  ⊢ 0 ≤ 0 -/ rfl
lemma radC_c (a s) : rcC a ≤ radC a s := le_add_of_nonneg_right (by positivity)
lemma VC_e (x : Space) : VC x = 61.25 - 61.25 * G 0.001 (nX 4) x - lam - ∑ a ∈ range 4, radC a (d2 x (nX a)) := by
  simp only [radC, sum_add_distrib]; rw [VC, VS, nvC, sum_range_add, sum_comm]
  --> ⊢ ∑ x_1 ∈ range 2, vwC x_1 * G (vaC x_1) (nX (vnC x_1)).ofLp x + ∑ x_1 ∈ range nqC, vwC (2 + x_1) * G (vaC (2 + x_1)) (nX (vnC (2 + x_1))).ofLp x = … - (∑ x ∈ range 4, rcC x + ∑ y ∈ range nqC, ∑ x_1 ∈ range 4, if rnC y % 4 = x_1 then |rwC y| * rexp (-(|raC y| * d2 x.ofLp (nX x_1).ofLp)) else 0)
  simp only [sum_ite_eq, mem_range, Nat.mod_lt _ (by norm_num : 0 < 4), if_true]
  --> ⊢ … = … - (∑ x ∈ range 4, rcC x + ∑ x_1 ∈ range nqC, |rwC x_1| * rexp (-(|raC x_1| * d2 x.ofLp (nX (rnC x_1 % 4)).ofLp)))
  have : G 0 (nX 4) x = 1 := by simp [G]
  have e : G (0.001 * 2) (nX 4) x = G 0.001 (nX 4) x ^ 2 := by rw [sq]; simp only [G, ← exp_add]; ring_nf
  simp [sum_range_succ, vwC, vaC, vnC, this, e, show ∀ t, ¬ 2 + t ≤ 1 by omega]; simp only [G]; /-> ⊢ 61.25 - (rcC 0 + rcC 1 + rcC 2 + rcC 3) - lam + -(61.25 * rexp (-(1e-3 * d2 x.ofLp (nX 4).ofLp))) + -… = 61.25 - 61.25 * rexp (-(1e-3 * d2 x.ofLp (nX 4).ofLp)) - lam - (rcC 0 + rcC 1 + rcC 2 + rcC 3 + ∑ x_1 ∈ range nqC, |rwC x_1| * rexp (-(|raC x_1| * d2 x.ofLp (nX (rnC x_1 % 4)).ofLp))) -/ ring
lemma gq0 (a k i) : 0 < gq a k i := exp_pos _
lemma rad1 (F : Facts) {a} (h : a < 4) {r : ℝ} (p : 0 < r) : zz a * r⁻¹ ≤ radF a (r ^ 2) + dF a * (r ^ 2)⁻¹ := by
  obtain ⟨A, B, C⟩ := F.f10 a h
  --> A : zz a * gq a 0 0 ≤ dF a;  B : zz a / gq a 0 (rm a 0) ≤ rcF a
  --> C : ∀ i < rm a 0, zz a / gq a 0 i ≤ upF a (gq a 0 (i + 1))
  have d := (F.f9 a h).1; have z : 0 < zz a := by unfold zz; /-> d : 0 < dF a  ⊢ 0 < ↑(if a = 0 then 4 else 1) -/ positivity
  --> d : 0 < dF a
  have c := radF_c a (r ^ 2)
  --> c : rcF a ≤ radF a (r ^ 2)
  simp only [← div_eq_mul_inv]
  --> ⊢ zz a / r ≤ radF a (r ^ 2) + dF a / r ^ 2
  rcases find (gq a 0) (rm a 0) r with l | l | ⟨i, n, l, m⟩
  --> l : r ≤ gq a 0 0
  · have : zz a / r ≤ dF a / r ^ 2 := by field_simp; /-> ⊢ zz a * r ≤ dF a -/ nlinarith
    linarith [div_pos z (gq0 a 0 (rm a 0))]
  --> l : gq a 0 (rm a 0) ≤ r
  · linarith [div_le_div_of_nonneg_left z.le (gq0 ..) l, div_pos d (pow_pos p 2)]
  --> i : ℕ;  n : i < rm a 0;  l : gq a 0 i ≤ r;  m : r ≤ gq a 0 (i + 1)
  refine (div_le_div_of_nonneg_left z.le (gq0 ..) l).trans ((C i n).trans ?_)
  --> ⊢ upF a (gq a 0 (i + 1)) ≤ radF a (r ^ 2) + dF a / r ^ 2
  rw [upF, ← sq]; /-> ⊢ radF a (gq a 0 (i + 1) ^ 2) + dF a / gq a 0 (i + 1) ^ 2 ≤ radF a (r ^ 2) + dF a / r ^ 2 -/ exact add_le_add (radF_m _ (by gcongr)) (by gcongr)
lemma rad2 (F : Facts) {a} (h : a < 4) {r : ℝ} (p : 0 < r) : radF a r ≤ radC a r + dC a * r⁻¹ := by
  obtain ⟨A, B, C⟩ := F.f11 a h
  --> A : radF a 0 ≤ dC a / gq a 2 0 + rcC a;  B : radF a (gq a 2 (rm a 1)) ≤ rcC a
  --> C : ∀ i < rm a 1, radF a (gq a 2 i) ≤ radC a (gq a 2 (i + 1)) + dC a / gq a 2 (i + 1)
  have d := (F.f9 a h).2; have c := radC_c a r
  --> d : 0 < dC a;  c : rcC a ≤ radC a r
  simp only [← div_eq_mul_inv]
  --> ⊢ radF a r ≤ radC a r + dC a / r
  rcases find (gq a 2) (rm a 1) r with l | l | ⟨i, n, l, m⟩
  --> l : r ≤ gq a 2 0
  · linarith [radF_m a p.le, div_le_div_of_nonneg_left d.le p l]
  --> l : gq a 2 (rm a 1) ≤ r
  · linarith [radF_m a l, div_pos d p]
  --> i : ℕ;  n : i < rm a 1;  l : gq a 2 i ≤ r;  m : r ≤ gq a 2 (i + 1)
  linarith [radF_m a l, radC_m a m, C i n, div_le_div_of_nonneg_left d.le p m]
lemma hcmp {u : W} (h : u ∈ DW) {f g : Space → ℝ} {a b} (A : HI (fun x => f x * (u.1 x * u.1 x)) a) (B : HI (fun x => g x * (u.1 x * u.1 x)) b)
    (d : ℕ → ℝ) (p : ∀ a < 4, 0 < d a) (l : ∀ x : Space, (∀ a, 0 < ‖x - nX a‖) → f x ≤ g x + ∑ a ∈ range 4, d a * (d2 x (nX a))⁻¹) :
    a ≤ b + (∑ a ∈ range 4, d a) * (4 * KE u u) := by
  choose c k I using hardy h
  --> c : Space → ℝ;  k : ∀ (A : Space), c A ≤ 4 * KE u u
  --> I : ∀ (A : Space), HI (fun x => (d2 x.ofLp A.ofLp)⁻¹ * (u.1 x * u.1 x)) (c A)
  refine (A.ae (B.add (HI.sum (range 4) fun a _ => (I (nX a)).mul (d a))) ?_).trans ?_
  --> ⊢ ∀ᵐ (x : Space), f x * (u.1 x * u.1 x) ≤ g x * (u.1 x * u.1 x) + ∑ i ∈ range 4, d i * ((d2 x.ofLp (nX i).ofLp)⁻¹ * (u.1 x * u.1 x))
  · filter_upwards [ae_all_iff.2 fun a => volume.ae_ne (nX a)] with x hx
    --> x : Space;  hx : ∀ (i : ℕ), x ≠ nX i
    refine (mul_le_mul_of_nonneg_right (l x fun a => norm_pos_iff.2 (sub_ne_zero.2 (hx a))) (mul_self_nonneg _)).trans_eq ?_
    --> ⊢ (g x + ∑ a ∈ range 4, d a * (d2 x.ofLp (nX a).ofLp)⁻¹) * (u.1 x * u.1 x) = …
    simp only [add_mul, sum_mul, mul_assoc]
  --> ⊢ b + ∑ i ∈ range 4, d i * c (nX i) ≤ b + (∑ a ∈ range 4, d a) * (4 * KE u u)
  rw [sum_mul]; gcongr with a m; /-> A : HI (fun x => f x * (u.1 x * u.1 x)) a✝;  a : ℕ;  m : a ∈ range 4  ⊢ 0 ≤ d a -/ exacts [(p a (mem_range.1 m)).le, k _]
lemma hVF (u : H1) : HI (fun x => VF x * (u x * u x)) (ip u (MVF u)) := (hip _ _).f fun x => by rw [MVF_a]; /-> ⊢ VF x * (u x * u x) = u x * (VF x * u x) -/ ring
lemma hVC (u : H1) : HI (fun x => VC x * (u x * u x)) (ip u (MVC u)) := (hip _ _).f fun x => by rw [MVC_a]; /-> ⊢ VC x * (u x * u x) = u x * (VC x * u x) -/ ring
lemma QCF (F : Facts) {u} (h : u ∈ DW) : QfC u u ≤ QfF u u := by
  have := hcmp h (hVC _) (hVF _) dC (fun a l => (F.f9 a l).2) fun x p => by
    --> x : Space;  p : ∀ (a : ℕ), 0 < ‖x - nX a‖
    --> ⊢ VC x ≤ VF x + ∑ a ∈ range 4, dC a * (d2 x.ofLp (nX a).ofLp)⁻¹
    have := sum_le_sum (s := range 4) fun a l => rad2 F (mem_range.1 l) (pow_pos (p a) 2)
    --> this : ∑ i ∈ range 4, radF i (‖x - nX i‖ ^ 2) ≤ ∑ i ∈ range 4, (radC i (‖x - nX i‖ ^ 2) + dC i * (‖x - nX i‖ ^ 2)⁻¹)
    simp only [d2n, sum_add_distrib] at this; rw [VC_e, VF_e]; /-> this : ∑ x_1 ∈ range 4, radF x_1 (d2 x.ofLp (nX x_1).ofLp) ≤ ∑ x_1 ∈ range 4, radC x_1 (d2 x.ofLp (nX x_1).ofLp) + ∑ x_1 ∈ range 4, dC x_1 * (d2 x.ofLp (nX x_1).ofLp)⁻¹  ⊢ 61.25 - 61.25 * G 1e-3 (nX 4).ofLp x - lam - ∑ a ∈ range 4, radC a (d2 x.ofLp (nX a).ofLp) ≤ 91.875 - 122.5 * G 1e-3 (nX 4).ofLp x + 30.625 * G 1e-3 (nX 4).ofLp x ^ 2 - lam - ∑ a ∈ range 4, radF a (d2 x.ofLp (nX a).ofLp) + … -/ nlinarith [sq_nonneg (G 0.001 (nX 4) x - 1)]
  --> this : (ip u.1) (MVC u.1) ≤ (ip u.1) (MVF u.1) + (∑ a ∈ range 4, dC a) * (4 * KE u u)
  simp only [QfC, QfF, bf_a, kaC]; /-> ⊢ (kaF - 8 * ∑ a ∈ range 4, dC a) / 2 * KE u u + (ip u.1) (MVC u.1) ≤ kaF / 2 * KE u u + (ip u.1) (MVF u.1) -/ linarith
lemma QFT (F : Facts) {u} (h : u ∈ DW) {c} (I : HI (fun x => vp x * (u.1 x * u.1 x)) c) : QfF u u + lam * ip u.1 u.1 ≤ KE u u / 2 + c := by
  have := hcmp h (f := fun x => VF x + lam) (((hVF u.1).add ((hip u.1 u.1).mul lam)).f fun x => by ring) I dF (fun a l => (F.f9 a l).1) fun x p => by
    --> x : Space;  p : ∀ (a : ℕ), 0 < ‖x - nX a‖
    --> ⊢ VF x + lam ≤ vp x + ∑ a ∈ range 4, dF a * (d2 x.ofLp (nX a).ofLp)⁻¹
    have := sum_le_sum (s := range 4) fun a l => rad1 F (mem_range.1 l) (p a)
    --> this : ∑ i ∈ range 4, zz i * ‖x - nX i‖⁻¹ ≤ ∑ i ∈ range 4, (radF i (‖x - nX i‖ ^ 2) + dF i * (‖x - nX i‖ ^ 2)⁻¹)
    simp only [d2n, sum_add_distrib] at this; rw [VF_e, vp]
    --> this : ∑ i ∈ range 4, zz i * ‖x - nX i‖⁻¹ ≤ ∑ x_1 ∈ range 4, radF x_1 (d2 x.ofLp (nX x_1).ofLp) + ∑ x_1 ∈ range 4, dF x_1 * (d2 x.ofLp (nX x_1).ofLp)⁻¹
    --> ⊢ 91.875 - 122.5 * G 1e-3 (nX 4).ofLp x + 30.625 * G 1e-3 (nX 4).ofLp x ^ 2 - lam - ∑ a ∈ range 4, radF a (d2 x.ofLp (nX a).ofLp) + lam ≤ 6125e-5 * d2 x.ofLp (nX 4).ofLp - ∑ a ∈ range 4, zz a * ‖x - nX a‖⁻¹ + …
    have g0 := Gp 0.001 (nX 4) x
    --> g0 : 0 < G 1e-3 (nX 4).ofLp x
    have g1 := le_of_abs_le (Gb (a := 0.001) (by norm_num) (nX 4) x)
    --> g1 : G 1e-3 (nX 4).ofLp x ≤ 1
    have k := sum_le_hasSum (range 2) (fun i _ => div_nonneg (pow_nonneg (by linarith) _) (by positivity))
      (hasSum_pow_div_log_of_abs_lt_one (x := 1 - G 0.001 (nX 4) x) (abs_lt.2 ⟨by linarith, by linarith⟩))
    --> k : ∑ i ∈ range 2, (1 - G 1e-3 (nX 4).ofLp x) ^ (i + 1) / (↑i + 1) ≤ -log (1 - (1 - G 1e-3 (nX 4).ofLp x))
    rw [sub_sub_cancel, show Real.log (G _ _ x) = _ from log_exp _] at k
    --> k : ∑ i ∈ range 2, (1 - G 1e-3 (nX 4).ofLp x) ^ (i + 1) / (↑i + 1) ≤ - -(1e-3 * d2 x.ofLp (nX 4).ofLp)
    simp [sum_range_succ] at k; /-> k : 1 - G 1e-3 (nX 4).ofLp x + (1 - G 1e-3 (nX 4).ofLp x) ^ 2 / (1 + 1) ≤ 1e-3 * d2 x.ofLp (nX 4).ofLp -/ linarith
  --> this : (ip u.1) (MVF u.1) + lam * (ip u.1) u.1 ≤ c + (∑ a ∈ range 4, dF a) * (4 * KE u u)
  simp only [QfF, bf_a, kaF]; /-> ⊢ (1 - 8 * ∑ a ∈ range 4, dF a) / 2 * KE u u + (ip u.1) (MVF u.1) + lam * (ip u.1) u.1 ≤ KE u u / 2 + c -/ linarith
lemma ea0 (k) : 0 ≤ ea k := by unfold ea; split_ifs; /-> h✝ : k < nK  ⊢ 0 ≤ ga k -/ exacts [(gap _).le, vaC0 _]
lemma grid1 (F : Facts) {d} (h : d < 3) (x : ℝ) : ∃ (i : Fin 2 → ℕ) (w : Fin 2 → ℝ), (∀ a, i a < nm + 2) ∧ (∀ a, 0 ≤ w a) ∧ ∑ a, w a = 1 ∧
    ∀ k < nc, ∑ a, w a * lo d (i a) k ≤ rexp (-(ea k * (x - ex k d) ^ 2)) ∧ rexp (-(ea k * (x - ex k d) ^ 2)) ≤ ∑ a, w a * up d (i a) k := by
  have m k {a b : ℝ} (l : |a| ≤ |b|) : rexp (-(ea k * b ^ 2)) ≤ rexp (-(ea k * a ^ 2)) := by have := ea0 k; have := sq_le_sq.2 l; /-> this✝ : 0 ≤ ea k;  this : a ^ 2 ≤ b ^ 2 -/ gcongr rexp (-(_ * ?_))
  rcases or_assoc.2 (find (xs d) (nm * 64) x) with l | ⟨j, n, l, r⟩
  --> l : x ≤ xs d 0 ∨ xs d (nm * 64) ≤ x
  · refine ⟨fun _ => nm + 1, ![1, 0], by simp, by simp, by simp, fun k hk => ?_⟩
    --> k : ℕ;  hk : k < nc
    --> ⊢ ∑ a, ![1, 0] a * lo d ((fun x => nm + 1) a) k ≤ rexp (-(ea k * (x - ex k d) ^ 2)) ∧ rexp (-(ea k * (x - ex k d) ^ 2)) ≤ ∑ a, ![1, 0] a * up d ((fun x => nm + 1) a) k
    obtain ⟨-, a, b⟩ := F.f13 d h k hk; rw [sqr_e] at b; simp; constructor
    --> a : lo d (nm + 1) k ≤ 0 ∨ ea k ≤ 0 ∧ lo d (nm + 1) k ≤ 1
    --> b : rexp (-(ea k * max 0 (min (ex k d - xs d 0) (xs d (nm * 64) - ex k d)) ^ 2)) ≤ up d (nm + 1) k
    --> ⊢ lo d (nm + 1) k ≤ rexp (-(ea k * (x - ex k d) ^ 2))
    · rcases a with a | ⟨a, c⟩; exact a.trans (exp_pos _).le; /-> a : ea k ≤ 0;  c : lo d (nm + 1) k ≤ 1 -/ simpa [le_antisymm a (ea0 k)]
    --> a : lo d (nm + 1) k ≤ 0 ∨ ea k ≤ 0 ∧ lo d (nm + 1) k ≤ 1
    --> b : rexp (-(ea k * max 0 (min (ex k d - xs d 0) (xs d (nm * 64) - ex k d)) ^ 2)) ≤ up d (nm + 1) k
    --> ⊢ rexp (-(ea k * (x - ex k d) ^ 2)) ≤ up d (nm + 1) k
    exact (m k (by clear * - l; grind)).trans b
  --> j : ℕ;  n : j < nm * 64;  l : xs d j ≤ x;  r : x ≤ xs d (j + 1)
  have : ((j % 64 : ℕ) : ℝ) ≤ 63 := by norm_cast; /-> ⊢ j % 64 ≤ 63 -/ omega
  refine ⟨![j / 64, j / 64 + 1], ![1 - fr j, fr j], by simp; omega, Fin.forall_fin_two.2 ⟨by simp [fr]; linarith, by simp [fr]; positivity⟩, by simp, fun k hk => ?_⟩
  --> k : ℕ;  hk : k < nc
  --> ⊢ ∑ a, ![1 - fr j, fr j] a * lo d (![j / 64, j / 64 + 1] a) k ≤ rexp (-(ea k * (x - ex k d) ^ 2)) ∧ rexp (-(ea k * (x - ex k d) ^ 2)) ≤ ∑ a, ![1 - fr j, fr j] a * up d (![j / 64, j / 64 + 1] a) k
  obtain ⟨a, b⟩ := F.f12 d h j n k hk; simp only [gmin, gmax, sqr_e] at a b; simp
  --> a : (1 - fr j) * lo d (j / 64) k + fr j * lo d (j / 64 + 1) k ≤ rexp (-(ea k * max (xs d (j + 1) - ex k d) (ex k d - xs d j) ^ 2))
  --> b : rexp (-(ea k * max 0 (max (xs d j - ex k d) (ex k d - xs d (j + 1))) ^ 2)) ≤ (1 - fr j) * up d (j / 64) k + fr j * up d (j / 64 + 1) k
  --> ⊢ (1 - fr j) * lo d (j / 64) k + fr j * lo d (j / 64 + 1) k ≤ rexp (-(ea k * (x - ex k d) ^ 2)) ∧ rexp (-(ea k * (x - ex k d) ^ 2)) ≤ (1 - fr j) * up d (j / 64) k + fr j * up d (j / 64 + 1) k
  exact ⟨a.trans (m k (by clear * - l r; grind)), (m k (by clear * - l r; grind)).trans b⟩
lemma pw0 (k) : 0 ≤ pw k := by have := gap k; rw [pw, sqr_e, mz_e, m0]; /-> this : 0 < ga k  ⊢ 0 ≤ cs k ^ 2 * (π / ga k * √(π / ga k)) / ga k -/ positivity
lemma gridN (F : Facts) : ∀ i < nm + 2, ∀ j < nm + 2, ∀ l < nm + 2, lv0 ≤ ∑ k ∈ range nc, u1 i j k * lh 2 l k ∧ ∑ k ∈ range nK, u2 i j k * up 2 l k ≤ kaC := by
  intro i x j y l z
  --> i : ℕ;  x : i < nm + 2;  j : ℕ;  y : j < nm + 2;  l : ℕ;  z : l < nm + 2
  obtain ⟨a, b⟩ := F.f14.2 i x j y l z
  --> a : lv0 ≤ ↑(∑ k ∈ range nK, wl k * li 0 i k * li 1 j k * li 2 l k) / 2251799813685248 + ∑ k ∈ range nvC, u3 i j k * lh 2 l (nK + k)
  --> b : ↑(∑ k ∈ range nK, wu k * ui2 0 i k * ui2 1 j k * ui2 2 l k) / 2251799813685248 ≤ kaC
  refine ⟨a.trans ?_, le_trans ?_ b⟩
  --> ⊢ ↑(∑ k ∈ range nK, wl k * li 0 i k * li 1 j k * li 2 l k) / 2251799813685248 + ∑ k ∈ range nvC, u3 i j k * lh 2 l (nK + k) ≤ ∑ k ∈ range nc, u1 i j k * lh 2 l k
  · rw [nc, sum_range_add]; refine add_le_add ?_ (by simp only [u3, le_refl])
    --> ⊢ … ≤ ∑ x ∈ range nK, u1 i j x * lh 2 l x
    rw [Nat.cast_sum, sum_div]; refine sum_le_sum fun k h => ?_; rw [mem_range] at h
    --> k : ℕ;  h : k < nK
    --> ⊢ ↑(wl k * li 0 i k * li 1 j k * li 2 l k) / 2251799813685248 ≤ u1 i j k * lh 2 l k
    have c := (F.f14.1 k h).1; have p : 0 ≤ cw k := le_trans (by positivity) c
    --> c : ↑(wl k) / 4096 ≤ cw k
    simp only [u1, lh, if_pos p, lo, if_pos h]; push_cast
    --> ⊢ ↑(wl k) * ↑(li 0 i k) * ↑(li 1 j k) * ↑(li 2 l k) / 2251799813685248 ≤ cw k * (↑(li 0 i k) / 8192) * (↑(li 1 j k) / 8192) * (↑(li 2 l k) / 8192)
    linarith [mul_le_mul_of_nonneg_right c (by positivity : (0:ℝ) ≤ li 0 i k * li 1 j k * li 2 l k)]
  --> ⊢ ∑ k ∈ range nK, u2 i j k * up 2 l k ≤ ↑(∑ k ∈ range nK, wu k * ui2 0 i k * ui2 1 j k * ui2 2 l k) / 2251799813685248
  rw [Nat.cast_sum, sum_div]; refine sum_le_sum fun k h => ?_; rw [mem_range] at h
  --> k : ℕ;  h : k < nK
  --> ⊢ u2 i j k * up 2 l k ≤ ↑(wu k * ui2 0 i k * ui2 1 j k * ui2 2 l k) / 2251799813685248
  simp only [u2, up, if_pos h]; push_cast
  --> ⊢ pw k * (↑(ui2 0 i k) / 8192) * (↑(ui2 1 j k) / 8192) * (↑(ui2 2 l k) / 8192) ≤ ↑(wu k) * ↑(ui2 0 i k) * ↑(ui2 1 j k) * ↑(ui2 2 l k) / 2251799813685248
  linarith [mul_le_mul_of_nonneg_right (F.f14.1 k h).2 (by positivity : (0:ℝ) ≤ ui2 0 i k * ui2 1 j k * ui2 2 l k)]
lemma grid (F : Facts) (x : Space) : lv0 ≤ ∑ k ∈ range nK, pw k * ga k * gg k x + VC x ∧ ∑ k ∈ range nK, pw k * gg k x ≤ kaC := by
  choose I w hI w0 w1 B using fun d : Fin 3 => grid1 F d.2 (x d)
  --> I : Fin 3 → Fin 2 → ℕ;  w : Fin 3 → Fin 2 → ℝ;  hI : ∀ (d : Fin 3) (a : Fin 2), I d a < nm + 2
  --> w0 : ∀ (d : Fin 3) (a : Fin 2), 0 ≤ w d a;  w1 : ∀ (d : Fin 3), ∑ a, w d a = 1
  --> B : ∀ (d : Fin 3), ∀ k < nc, ∑ a, w d a * lo (↑d) (I d a) k ≤ rexp (-(ea k * (x.ofLp d - ex k ↑d) ^ 2)) ∧ rexp (-(ea k * (x.ofLp d - ex k ↑d) ^ 2)) ≤ ∑ a, w d a * up (↑d) (I d a) k
  have U k (h : k < nc) : G (ea k) (fun d => ex k d) x ≤ ∏ d : Fin 3, ∑ a, w d a * up d (I d a) k := by
    rw [Gpr]; /-> ⊢ ∏ k_1, rexp (-(ea k * (x.ofLp k_1 - ex k ↑k_1) ^ 2)) ≤ ∏ d, ∑ a, w d a * up (↑d) (I d a) k -/ exact prod_le_prod (fun _ _ => (exp_pos _).le) fun d _ => (B d k h).2
  have L k (h : k < nc) : ∏ d : Fin 3, ∑ a, w d a * lo d (I d a) k ≤ G (ea k) (fun d => ex k d) x := by
    rw [Gpr]; /-> ⊢ ∏ d, ∑ a, w d a * lo (↑d) (I d a) k ≤ ∏ k_1, rexp (-(ea k * (x.ofLp k_1 - ex k ↑k_1) ^ 2)) -/ exact prod_le_prod (fun d _ => sum_nonneg fun a _ => mul_nonneg (w0 _ _) ((F.f13 d d.2 k h).1 _ (hI _ _))) fun d _ => (B d k h).1
  have e n (c : ℕ → ℝ) (f : ℕ → ℕ → ℕ → ℝ) : ∑ k ∈ range n, c k * ∏ d : Fin 3, ∑ a, w d a * f d (I d a) k =
      ∑ a : Fin 3 → Fin 2, (∏ d, w d (a d)) * ∑ k ∈ range n, c k * f 0 (I 0 (a 0)) k * f 1 (I 1 (a 1)) k * f 2 (I 2 (a 2)) k := by
    simp only [Fintype.prod_sum, mul_sum]; rw [sum_comm]; rsum; rsum; simp [Fin.prod_univ_three]; /-> x✝³ : Fin 3 → Fin 2;  x✝² : x✝³ ∈ univ;  x✝ : x✝¹ ∈ range n  ⊢ c x✝¹ * (w 0 (x✝³ 0) * f 0 (I 0 (x✝³ 0)) x✝¹ * (w 1 (x✝³ 1) * f 1 (I 1 (x✝³ 1)) x✝¹) * (w 2 (x✝³ 2) * f 2 (I 2 (x✝³ 2)) x✝¹)) = w 0 (x✝³ 0) * w 1 (x✝³ 1) * w 2 (x✝³ 2) * (c x✝¹ * f 0 (I 0 (x✝³ 0)) x✝¹ * f 1 (I 1 (x✝³ 1)) x✝¹ * f 2 (I 2 (x✝³ 2)) x✝¹) -/ ring
  have o (c : ℝ) : c = ∑ a : Fin 3 → Fin 2, (∏ d, w d (a d)) * c := by rw [← sum_mul, ← Fintype.prod_sum]; simp only [w1]; /-> ⊢ c = (∏ x, 1) * c -/ simp
  have g (a : Fin 3 → Fin 2) := gridN F _ (hI 0 (a 0)) _ (hI 1 (a 1)) _ (hI 2 (a 2))
  --> g : ∀ (a : Fin 3 → Fin 2), lv0 ≤ ∑ k ∈ range nc, u1 (I 0 (a 0)) (I 1 (a 1)) k * lh 2 (I 2 (a 2)) k ∧ ∑ k ∈ range nK, u2 (I 0 (a 0)) (I 1 (a 1)) k * up 2 (I 2 (a 2)) k ≤ kaC
  have p (a : Fin 3 → Fin 2) : 0 ≤ ∏ d, w d (a d) := prod_nonneg fun _ _ => w0 _ _
  have q k (h : k ∈ range nK) : G (ea k) (fun d => ex k d) x = gg k x := by simp only [ea, ex, if_pos (mem_range.1 h)]; /-> ⊢ G (ga k) (fun d => gx k ↑d) x = (gg k) x -/ rfl
  constructor
  --> ⊢ lv0 ≤ ∑ k ∈ range nK, pw k * ga k * (gg k) x + VC x
  · refine le_trans (b := ∑ k ∈ range nc, cw k * G (ea k) (fun d => ex k d) x) (le_trans ?_ ((e nc cw lh).ge.trans (sum_le_sum fun k h => ?_))) ?_
    --> ⊢ lv0 ≤ ∑ a, (∏ d, w d (a d)) * ∑ k ∈ range nc, cw k * lh 0 (I 0 (a 0)) k * lh 1 (I 1 (a 1)) k * lh 2 (I 2 (a 2)) k
    · exact (o _).le.trans (sum_le_sum fun a _ => mul_le_mul_of_nonneg_left (g a).1 (p a))
    --> k : ℕ;  h : k ∈ range nc
    --> ⊢ cw k * ∏ d, ∑ a, w d a * lh (↑d) (I d a) k ≤ cw k * G (ea k) (fun d => ex k ↑d) x
    · rw [mem_range] at h; by_cases l : 0 ≤ cw k <;> simp only [lh, l, if_true, if_false]
      --> h : k < nc;  l : 0 ≤ cw k
      --> ⊢ cw k * ∏ x, ∑ x_1, w x x_1 * lo (↑x) (I x x_1) k ≤ cw k * G (ea k) (fun d => ex k ↑d) x
      exacts [mul_le_mul_of_nonneg_left (L k h) l, mul_le_mul_of_nonpos_left (U k h) (by linarith)]
    --> ⊢ ∑ k ∈ range nc, cw k * G (ea k) (fun d => ex k ↑d) x ≤ ∑ k ∈ range nK, pw k * ga k * (gg k) x + VC x
    rw [nc, sum_range_add]; apply le_of_eq; congr 1
    --> ⊢ ∑ x_1 ∈ range nK, cw x_1 * G (ea x_1) (fun d => ex x_1 ↑d) x = ∑ k ∈ range nK, pw k * ga k * (gg k) x
    · exact sum_congr rfl fun k h => by rw [q k h, cw, if_pos (mem_range.1 h)]
    --> ⊢ ∑ x_1 ∈ range nvC, cw (nK + x_1) * G (ea (nK + x_1)) (fun d => ex (nK + x_1) ↑d) x = VC x
    simp [VC, VS, cw, ea, ex, nX]
  --> ⊢ ∑ k ∈ range nK, pw k * (gg k) x ≤ kaC
  refine le_trans (sum_le_sum fun k h => ?_) ((e nK pw up).le.trans ((sum_le_sum fun a _ => mul_le_mul_of_nonneg_left (g a).2 (p a)).trans (o _).ge))
  --> k : ℕ;  h : k ∈ range nK  ⊢ pw k * (gg k) x ≤ pw k * ∏ d, ∑ a, w d a * up (↑d) (I d a) k
  rw [← q k h]; /-> ⊢ pw k * G (ea k) (fun d => ex k ↑d) x ≤ pw k * ∏ d, ∑ a, w d a * up (↑d) (I d a) k -/ exact mul_le_mul_of_nonneg_left (U k (by unfold nc; grind)) (pw0 k)
lemma stage0 (F : Facts) {u} (h : u ∈ DW) : lv0 * ip u.1 u.1 ≤ QfC u u + ∑ k ∈ range nK, (cs k * ip (gg k) u.1) ^ 2 := by
  have I k (f : H1) := hi ((gg k).mi (hip f f).i)
  --> I : ∀ (k : ℕ) (f : H1), HI (fun x => (gg k) x * (f x * f x)) (∫ (x : Space), (gg k) x * (f x * f x))
  have A := ((hip u.1 u.1).mul lv0).le ((HI.sum (range nK) fun k _ => (I k u.1).mul (pw k * ga k)).add (hVC u.1)) fun x =>
    (mul_le_mul_of_nonneg_right (grid F x).1 (mul_self_nonneg _)).trans_eq (by simp only [add_mul, sum_mul, mul_assoc])
  --> A : lv0 * (ip u.1) u.1 ≤ (∑ i ∈ range nK, pw i * ga i * ∫ (x : Space), (gg i) x * (u.1 x * u.1 x)) + (ip u.1) (MVC u.1)
  have B := (HI.sum (range nK) fun k _ => (HI.sum univ fun d _ => I k (u.2 d)).mul (pw k)).le ((hKE u u).mul kaC) fun x =>
    le_of_eq_of_le (by rw [sum_mul]; dsum) (mul_le_mul_of_nonneg_right (grid F x).2 (sum_nonneg fun _ _ => mul_self_nonneg _))
  --> B : ∑ i ∈ range nK, pw i * ∑ i_1, ∫ (x : Space), (gg i) x * ((u.2 i_1) x * (u.2 i_1) x) ≤ kaC * KE u u
  have C := sum_le_sum (s := range nK) (f := fun k => 2 * (pw k * ga k * (∫ x, gg k x * (u.1 x * u.1 x)) - (cs k * ip (gg k) u.1) ^ 2)) fun k _ =>
    le_of_eq_of_le (by
      --> k : ℕ;  x✝ : k ∈ range nK
      --> ⊢ 2 * ((pw k * ga k * ∫ (x : Space), (gg k) x * (u.1 x * u.1 x)) - (cs k * (ip (gg k)) u.1) ^ 2) = pw k * (2 * ga k * ((∫ (x : Space), G (ga k) (gc k) x * (u.1 x * u.1 x)) - (ip (gH ⋯ (gc k))) u.1 ^ 2 / m0 (ga k)))
      have := gap k; have : 0 < m0 (ga k) := by unfold m0; /-> this : 0 < ga k  ⊢ 0 < π / ga k * √(π / ga k) -/ positivity
      simp only [pw, mz_e, sqr_e, gg, gH_a]; generalize (∫ x, G (ga k) (gc k) x * (u.1 x * u.1 x)) = z; field_simp) (mul_le_mul_of_nonneg_left (poin h (gap k) (gc k)) (pw0 k))
  --> C : ∑ i ∈ range nK, 2 * ((pw i * ga i * ∫ (x : Space), (gg i) x * (u.1 x * u.1 x)) - (cs i * (ip (gg i)) u.1) ^ 2) ≤ ∑ i ∈ range nK, pw i * ∑ k, ∫ (x : Space), G (ga i) (gc i) x * ((u.2 k) x * (u.2 k) x)
  have := C.trans B
  --> this : ∑ i ∈ range nK, 2 * ((pw i * ga i * ∫ (x : Space), (gg i) x * (u.1 x * u.1 x)) - (cs i * (ip (gg i)) u.1) ^ 2) ≤ kaC * KE u u
  rw [← mul_sum, sum_sub_distrib] at this; rw [QfC, bf_a]; /-> this : 2 * ((∑ x ∈ range nK, pw x * ga x * ∫ (x_1 : Space), (gg x) x_1 * (u.1 x_1 * u.1 x_1)) - ∑ x ∈ range nK, (cs x * (ip (gg x)) u.1) ^ 2) ≤ kaC * KE u u  ⊢ lv0 * (ip u.1) u.1 ≤ kaC / 2 * KE u u + (ip u.1) (MVC u.1) + ∑ k ∈ range nK, (cs k * (ip (gg k)) u.1) ^ 2 -/ linarith
def aug (Q : BF) (s : ℝ) (n : ℕ) (f : ℕ → H1) : BF := Q + bf 0 (∑ k ∈ range n, (ip (f k)).smulRight (f k) - s • .id)
lemma aug_a (Q s n f u v) : aug Q s n f u v = Q u v - s * ip u.1 v.1 + ∑ k ∈ range n, ip (f k) u.1 * ip (f k) v.1 := by
  simp [aug, bf_a, ipc u.1 (f _), mul_comm]; /-> ⊢ (Q u) v + (∑ x ∈ range n, (ip (f x)) u.1 * (ip (f x)) v.1 - s * (ip u.1) v.1) = … -/ ring
lemma aug_s {Q : BF} (h : ∀ u v, Q u v = Q v u) (s n f u v) : aug Q s n f u v = aug Q s n f v u := by simp only [aug_a, h u, ipc u.1, mul_comm]
abbrev Ts := H1 × W × H1
def OK (Q : BF) : Submodule ℝ Ts where
  carrier := {z | z.2.1 ∈ DW ∧ ∀ u ∈ DW, Q u z.2.1 = ip u.1 z.2.2}
  zero_mem' := ⟨DW.zero_mem, by simp⟩
  add_mem' := fun a b => ⟨DW.add_mem a.1 b.1, fun u h => by simp [a.2 u h, b.2 u h]⟩
  smul_mem' := fun c _ a => ⟨DW.smul_mem c a.1, fun u h => by simp [a.2 u h]⟩
def Ph (g : ℝ) (z w : Ts) := 2 * ip z.1 w.2.1.1 - ip z.2.1.1 w.2.2 + ip (z.1 - z.2.2) (w.1 - w.2.2) / g
lemma Ph_e (g : ℝ) (s t J K : H1) (v w : W) (n : ℕ) (f : ℕ → H1) (a b : ℕ → ℝ) (ha : ∀ k, a k = ip (f k) v.1) (hb : ∀ k, b k = ip (f k) w.1) :
    2 * ip s w.1 + (ip J K / g - ip v.1 K) + (ip s t - ip s K - ip t J) / g + ∑ k ∈ range n,
      (a k * ((∑ l ∈ range n, b l * ip (f k) (f l) + ip (f k) K - ip (f k) t) / g - b k) + b k * ((ip (f k) J - ip (f k) s) / g)) = Ph g (s, v, J + lc n a f) (t, w, K + lc n b f) := by
  simp only [← ipr]
  --> ⊢ … + ∑ x ∈ range n, (a x * (((ip (f x)) (lc n b f) + (ip (f x)) K - (ip (f x)) t) / g - b x) + b x * (((ip (f x)) J - (ip (f x)) s) / g)) = …
  trans 2 * ip s w.1 + (ip J K / g - ip v.1 K) + (ip s t - ip s K - ip t J) / g + (ip (lc n a f) (lc n b f + K - t) / g - ip (lc n b f) v.1 + ip (lc n b f) (J - s) / g)
  --> ⊢ … = 2 * (ip s) w.1 + ((ip J) K / g - (ip v.1) K) + ((ip s) t - (ip s) K - (ip t) J) / g + ((ip (lc n a f)) (lc n b f + K - t) / g - (ip (lc n b f)) v.1 + (ip (lc n b f)) (J - s) / g)
  · congr 1; simp only [ipl, ← ha]; simp only [map_add, map_sub]; /-> ⊢ … = (∑ x ∈ range n, a x * ((ip (f x)) (lc n b f) + (ip (f x)) K - (ip (f x)) t)) / g - ∑ x ∈ range n, b x * a x + (∑ x ∈ range n, b x * ((ip (f x)) J - (ip (f x)) s)) / g -/ dsum
  --> ⊢ … + ((ip (lc n a f)) (lc n b f + K - t) / g - (ip (lc n b f)) v.1 + (ip (lc n b f)) (J - s) / g) = …
  simp [Ph, ipc (lc n b f), ipc t J]; /-> ⊢ … + ((ip s) t - (ip s) K - (ip J) t) / g + (((ip (lc n a f)) (lc n b f) + (ip (lc n a f)) K - (ip (lc n a f)) t) / g - (ip v.1) (lc n b f) + ((ip J) (lc n b f) - (ip s) (lc n b f)) / g) = 2 * (ip s) w.1 - ((ip v.1) K + (ip v.1) (lc n b f)) + ((ip s) t - ((ip s) K + (ip s) (lc n b f)) - ((ip J) t - ((ip J) K + (ip J) (lc n b f)) + ((ip (lc n a f)) t - ((ip (lc n a f)) K + (ip (lc n a f)) (lc n b f))))) / g -/ ring
def Ph2 (g h : ℝ) : Ts × Ts →ₗ[ℝ] Ts × Ts →ₗ[ℝ] ℝ := LinearMap.mk₂ ℝ
  (fun z w => Ph g z.1 w.1 + Ph h z.2 w.2 + 2 * (ip w.2.1 z.1.2.1.1 + ip (z.1.1 - z.1.2.2) w.2.2.1.1))
  (by intros; simp [Ph]; ring) (by intros; simp [Ph]; ring) (by intros; simp [Ph]; ring) (by intros; simp [Ph]; /-> m✝ n✝ : Ts × Ts  ⊢ (long) -/ ring)
lemma amgm {g : ℝ} (h : 0 < g) (a b : H1) : 2 * ip a b ≤ ip a a / g + g * ip b b := by
  have := ip0 (a - g • b); simp [ipc b a] at this; field_simp; /-> this : g * ((ip a) b - g * (ip b) b) ≤ (ip a) a - g * (ip a) b  ⊢ 2 * (ip a) b * g ≤ (ip a) a + g ^ 2 * (ip b) b -/ linarith
lemma psd_e {n f} (h : psd n f) (x : ℕ → ℝ) : 0 ≤ S2 n fun i j => x i * f i j * x j := h x
lemma lehm {V} [AddCommGroup V] [Module ℝ V] (B : V →ₗ[ℝ] V →ₗ[ℝ] ℝ) (S : Submodule ℝ V) (l : V →ₗ[ℝ] ℝ) {q : ℝ}
    (h : ∀ z ∈ S, 2 * l z - B z z ≤ q) {n} (z : ℕ → V) (m : ∀ i, z i ∈ S) (p : psd n fun i j => dl i j - B (z i) (z j)) : ∑ i ∈ range n, l (z i) ^ 2 ≤ q := by
  have a := h (lc n (fun i => l (z i)) z) (sum_mem fun i _ => S.smul_mem _ (m i))
  --> a : 2 * l (lc n (fun i => l (z i)) z) - (B (lc n (fun i => l (z i)) z)) (lc n (fun i => l (z i)) z) ≤ q
  have b := p fun i => l (z i)
  --> b : 0 ≤ ∑ i ∈ range n, ∑ j ∈ range n, l (z i) * (fun i j => dl i j - (B (z i)) (z j)) i j * l (z j)
  have e : B (lc n (fun i => l (z i)) z) (lc n (fun i => l (z i)) z) = ∑ i ∈ range n, l (z i) * ∑ j ∈ range n, B (z i) (z j) * l (z j) := by simp [lc, mul_sum]; rw [sum_comm]; /-> ⊢ ∑ y ∈ range n, ∑ x ∈ range n, l (z x) * (l (z y) * (B (z y)) (z x)) = ∑ x ∈ range n, ∑ i ∈ range n, l (z x) * ((B (z x)) (z i) * l (z i)) -/ dsum
  rw [e] at a; simp +contextual only [mul_assoc, ← mul_sum, sub_mul, sum_sub_distrib, sdl, mul_sub] at b
  --> a : 2 * l (lc n (fun i => l (z i)) z) - ∑ i ∈ range n, l (z i) * ∑ j ∈ range n, (B (z i)) (z j) * l (z j) ≤ q
  --> b : 0 ≤ ∑ x ∈ range n, l (z x) * l (z x) - ∑ x ∈ range n, l (z x) * ∑ i ∈ range n, (B (z x)) (z i) * l (z i)
  simp [lc] at a b; simp only [sq]; /-> a : 2 * ∑ x ∈ range n, l (z x) * l (z x) ≤ q + ∑ i ∈ range n, l (z i) * ∑ j ∈ range n, (B (z i)) (z j) * l (z j);  b : ∑ x ∈ range n, l (z x) * ∑ i ∈ range n, (B (z x)) (z i) * l (z i) ≤ ∑ x ∈ range n, l (z x) * l (z x)  ⊢ ∑ x ∈ range n, l (z x) * l (z x) ≤ q -/ linarith
def sr (u : H1) : Ts × Ts →ₗ[ℝ] ℝ where
  toFun z := ip (z.1.1 + z.2.1) u
  map_add' _ _ := by simp; /-> ⊢ (ip x✝¹.1.1) u + (ip x✝.1.1) u + ((ip x✝¹.2.1) u + (ip x✝.2.1) u) = (ip x✝¹.1.1) u + (ip x✝¹.2.1) u + ((ip x✝.1.1) u + (ip x✝.2.1) u) -/ ring
  map_smul' _ _ := by simp; /-> ⊢ x✝¹ * (ip x✝.1.1) u + x✝¹ * (ip x✝.2.1) u = x✝¹ * ((ip x✝.1.1) u + (ip x✝.2.1) u) -/ ring
lemma sr_a (u z) : sr u z = ip (z.1.1 + z.2.1) u := rfl
lemma key {Q R : BF} (sq : ∀ u v, Q u v = Q v u) (s : ∀ u v, R u v = R v u) {g h : ℝ} (hg : 0 < g) (hh : 0 < h) (l : ∀ u ∈ DW, R u u ≤ Q u u)
    (p : ∀ u ∈ DW, (g + h) * ip u.1 u.1 ≤ R u u) {u} (m : u ∈ DW) : ∀ z ∈ (OK Q).prod (OK R), 2 * sr u.1 z - Ph2 g h z z ≤ Q u u := by
  rintro ⟨⟨a, v, I⟩, b, w, J⟩ ⟨⟨v1, v2⟩, w1, w2⟩
  --> a : H1;  v : W;  I b : H1;  w : W;  J : H1;  v1 : ((a, v, I), b, w, J).1.2.1 ∈ DW
  --> v2 : ∀ u ∈ DW, (Q u) ((a, v, I), b, w, J).1.2.1 = (ip u.1) ((a, v, I), b, w, J).1.2.2
  --> w1 : ((a, v, I), b, w, J).2.2.1 ∈ DW
  --> w2 : ∀ u ∈ DW, (R u) ((a, v, I), b, w, J).2.2.1 = (ip u.1) ((a, v, I), b, w, J).2.2.2
  --> ⊢ 2 * (sr u.1) ((a, v, I), b, w, J) - ((Ph2 g h) ((a, v, I), b, w, J)) ((a, v, I), b, w, J) ≤ (Q u) u
  dsimp only at v1 v2 w1 w2
  --> v1 : v ∈ DW;  v2 : ∀ u ∈ DW, (Q u) v = (ip u.1) I;  w1 : w ∈ DW;  w2 : ∀ u ∈ DW, (R u) w = (ip u.1) J
  have A := l _ (DW.sub_mem m v1)
  --> A : (R (u - v)) (u - v) ≤ (Q (u - v)) (u - v)
  have B := p _ (DW.sub_mem (DW.sub_mem m v1) w1)
  --> B : (g + h) * (ip (u - v - w).1) (u - v - w).1 ≤ (R (u - v - w)) (u - v - w)
  have C := amgm hg (a - I) (u - v - w).1
  --> C : 2 * (ip (a - I)) (u - v - w).1 ≤ (ip (a - I)) (a - I) / g + g * (ip (u - v - w).1) (u - v - w).1
  have D := amgm hh (b - J) (u - v - w).1
  --> D : 2 * (ip (b - J)) (u - v - w).1 ≤ (ip (b - J)) (b - J) / h + h * (ip (u - v - w).1) (u - v - w).1
  simp only [sr_a, Ph2, LinearMap.mk₂_apply, Ph]
  --> ⊢ 2 * (ip (a + b)) u.1 - (2 * (ip a) v.1 - (ip v.1) I + (ip (a - I)) (a - I) / g + (2 * (ip b) w.1 - (ip w.1) J + (ip (b - J)) (b - J) / h) + 2 * ((ip b) v.1 + (ip (a - I)) w.1)) ≤ (Q u) u
  generalize ip (a - I) (a - I) = x at *; generalize ip (b - J) (b - J) = y at *; generalize ip (u - v - w).1 (u - v - w).1 = z at *
  --> x y z : ℝ;  B : (g + h) * z ≤ (R (u - v - w)) (u - v - w)
  --> C : 2 * (ip (a - I)) (u - v - w).1 ≤ x / g + g * z
  --> D : 2 * (ip (b - J)) (u - v - w).1 ≤ y / h + h * z
  --> ⊢ 2 * (ip (a + b)) u.1 - (2 * (ip a) v.1 - (ip v.1) I + x / g + (2 * (ip b) w.1 - (ip w.1) J + y / h) + 2 * ((ip b) v.1 + (ip (a - I)) w.1)) ≤ (Q u) u
  simp only [map_sub, map_add, LinearMap.sub_apply, LinearMap.add_apply, Prod.fst_sub, sq v u, s w u, s w v, v2 _ m, v2 _ v1, w2 _ m, w2 _ v1, w2 _ w1, ipc _ I, ipc _ J] at A B C D ⊢
  --> A : (R u) u - (R v) u - ((R u) v - (R v) v) ≤ (Q u) u - (ip I) u.1 - ((ip I) u.1 - (ip I) v.1)
  --> B : (g + h) * z ≤ (R u) u - (R v) u - (ip J) u.1 - ((R u) v - (R v) v - (ip J) v.1) - ((ip J) u.1 - (ip J) v.1 - (ip J) w.1)
  --> C : 2 * ((ip a) u.1 - (ip I) u.1 - ((ip a) v.1 - (ip I) v.1) - ((ip a) w.1 - (ip I) w.1)) ≤ x / g + g * z
  --> D : 2 * ((ip b) u.1 - (ip J) u.1 - ((ip b) v.1 - (ip J) v.1) - ((ip b) w.1 - (ip J) w.1)) ≤ y / h + h * z
  --> ⊢ 2 * ((ip a) u.1 + (ip b) u.1) - (2 * (ip a) v.1 - (ip I) v.1 + x / g + (2 * (ip b) w.1 - (ip J) w.1 + y / h) + 2 * ((ip b) v.1 + ((ip a) w.1 - (ip I) w.1))) ≤ (Q u) u
  linarith
lemma key1 {R : BF} (s : ∀ u v, R u v = R v u) {h : ℝ} (hh : 0 < h)
    (p : ∀ u ∈ DW, h * ip u.1 u.1 ≤ R u u) {u} (m : u ∈ DW) : ∀ z ∈ (⊥ : Submodule ℝ Ts).prod (OK R), 2 * sr u.1 z - Ph2 1 h z z ≤ R u u := by
  rintro ⟨a, b, w, J⟩ ⟨e, w1, w2⟩
  --> a : Ts;  b : H1;  w : W;  J : H1;  e : (a, b, w, J).1 ∈ ↑⊥;  w1 : (a, b, w, J).2.2.1 ∈ DW
  --> w2 : ∀ u ∈ DW, (R u) (a, b, w, J).2.2.1 = (ip u.1) (a, b, w, J).2.2.2
  --> ⊢ 2 * (sr u.1) (a, b, w, J) - ((Ph2 1 h) (a, b, w, J)) (a, b, w, J) ≤ (R u) u
  obtain rfl : a = 0 := e
  --> ⊢ 2 * (sr u.1) (0, b, w, J) - ((Ph2 1 h) (0, b, w, J)) (0, b, w, J) ≤ (R u) u
  dsimp only at w1 w2
  --> w1 : w ∈ DW;  w2 : ∀ u ∈ DW, (R u) w = (ip u.1) J
  have B := p _ (DW.sub_mem m w1)
  --> B : h * (ip (u - w).1) (u - w).1 ≤ (R (u - w)) (u - w)
  have D := amgm hh (b - J) (u - w).1
  --> D : 2 * (ip (b - J)) (u - w).1 ≤ (ip (b - J)) (b - J) / h + h * (ip (u - w).1) (u - w).1
  simp [sr_a, Ph2, Ph, s w u, w2 _ m, w2 _ w1, ipc _ J] at B D ⊢; /-> B : h * ((ip u.1) u.1 - (ip u.1) w.1 - ((ip w.1) u.1 - (ip w.1) w.1)) ≤ (R u) u - (ip J) u.1 - ((ip J) u.1 - (ip J) w.1);  D : 2 * ((ip b) u.1 - (ip b) w.1 - ((ip J) u.1 - (ip J) w.1)) ≤ ((ip b) b - (ip J) b - ((ip J) b - (ip J) J)) / h + h * ((ip u.1) u.1 - (ip u.1) w.1 - ((ip w.1) u.1 - (ip w.1) w.1))  ⊢ 2 * (ip b) u.1 ≤ (R u) u + (2 * (ip b) w.1 - (ip J) w.1 + ((ip b) b - (ip J) b - ((ip J) b - (ip J) J)) / h) -/ linarith
def fs1 (k : ℕ) : H1 := lc (fn1 k) (fc1 k) fun t => gg (idn (fi1 k t))
def fs2 (k : ℕ) : H1 := lc (fn2 k) (fc2 k) fun t => gg (bL (fi2 k t))
def vP (j : ℕ) : W := lc nzP (vcP j) fun e => gw (teP (viP j e))
def JP (j : ℕ) : H1 := lc nzP (vcP j) fun e => IC (teP (viP j e)) - shP • gg (teP (viP j e))
lemma SVP_e (i j) : SVP i j = ip (gg (idn i)) (vP j).1 := by simp only [SVP, SmP, ov_e, vP, lc_1, ipr, gw_1]
lemma SAP_e (i j) : SAP i j = ip (gg (idn i)) (JP j) := by simp [SAP, SIP, SmP, ov_e, JP, ipr, AC_e]
lemma fVP_e (j k) : fVP j k = ip (fs1 k) (vP j).1 := by simp only [fVP, fs1, ipl, SVP_e]
def ztP (j : ℕ) : Ts := (gg (idn (idn j)), vP j, JP j + lc (nK+nf) (fVP j) fs1)
lemma ztP_m (j) : ztP j ∈ OK (aug QfC shP (nK+nf) fs1) := by
  refine ⟨lc_m fun _ => gw_m _, fun u h => ?_⟩
  --> u : W;  h : u ∈ DW  ⊢ ((aug QfC shP (nK + nf) fs1) u) (ztP j).2.1 = (ip u.1) (ztP j).2.2
  simp only [ztP, aug_a, map_add, ipr, fVP_e, ipc u.1 (fs1 _)]; congr 1
  --> ⊢ (QfC u) (vP j) - shP * (ip u.1) (vP j).1 = (ip u.1) (JP j)
  · simp [JP, vP, lc_1, ipr, gw_1]; simp [lc, QfC_g _ h]; /-> ⊢ ∑ x ∈ range nzP, vcP j x * (ip u.1) (IC (teP (viP j x))) - shP * ∑ k ∈ range nzP, vcP j k * (ip u.1) (gg (teP (viP j k))) = ∑ x ∈ range nzP, vcP j x * ((ip u.1) (IC (teP (viP j x))) - shP * (ip u.1) (gg (teP (viP j x)))) -/ dsum
  --> ⊢ ∑ k ∈ range (nK + nf), (ip (fs1 k)) u.1 * (ip (fs1 k)) (vP j).1 = ∑ x ∈ range (nK + nf), (ip (fs1 x)) (vP j).1 * (ip (fs1 x)) u.1
  dsum
lemma GP_e (i j) : GP i j = Ph gP (ztP i) (ztP j) := by
  have b0 a b : B0P a b = ip (IC a - shP • gg a) (IC b - shP • gg b) / gP - ip (gg a) (IC b - shP • gg b) := by
    simp [B0P, AAC_e, AC_e, ov_e, IC_s]; /-> ⊢ ((ip (IC a)) (IC b) - shP * shP * (ip (gg a)) (gg b)) / gP - (1 + 2 * shP / gP) * ((ip (gg a)) (IC b) - shP * (ip (gg a)) (gg b)) = ((ip (IC a)) (IC b) - shP * (ip (gg a)) (IC b) - shP * ((ip (gg a)) (IC b) - shP * (ip (gg a)) (gg b))) / gP - ((ip (gg a)) (IC b) - shP * (ip (gg a)) (gg b)) -/ ring
  have b1 t u : B1P (max t u) (min t u) = B0P (teP t) (teP u) := by
    rw [B1P, if_pos min_le_max]; refine mm (fun t u => B0P (teP t) (teP u)) (fun a b => ?_) t u
    --> a b : ℕ  ⊢ B0P (teP a) (teP b) = B0P (teP b) (teP a)
    simp only [B0P, AAC_e, AC_e, ov_e]; /-> ⊢ ((ip (IC (teP a))) (IC (teP b)) - shP * shP * (ip (gg (teP a))) (gg (teP b))) / gP - (1 + 2 * shP / gP) * ((ip (gg (teP a))) (IC (teP b)) - shP * (ip (gg (teP a))) (gg (teP b))) = ((ip (IC (teP b))) (IC (teP a)) - shP * shP * (ip (gg (teP b))) (gg (teP a))) / gP - (1 + 2 * shP / gP) * ((ip (gg (teP b))) (IC (teP a)) - shP * (ip (gg (teP b))) (gg (teP a))) -/ rw [ipc (IC _), ipc (gg _) (gg _), ← IC_s, ipc (IC _) (gg _)]
  have b4 : B4P j i = ip (JP i) (JP j) / gP - ip (vP i).1 (JP j) := by
    simp only [B4P, B3P, B2P, b1, b0, JP, vP, lc_1, gw_1, ipl]; simp only [ipr]; dsum
  have a j k : fAP j k = ip (fs1 k) (JP j) := by simp only [fAP, fs1, ipl, SAP_e]
  have s j k : fSP j k = ip (fs1 k) (gg (idn j)) := by simp only [fSP, fs1, ipl, SSP, ov_e]
  have f k l : ffP k l = ip (fs1 k) (fs1 l) := by rw [fs1.eq_1 l, ipr]; /-> ⊢ ffP k l = ∑ k_1 ∈ range (fn1 l), fc1 l k_1 * (ip (fs1 k)) (gg (idn (fi1 l k_1))) -/ simp only [ffP, s]
  simp only [GP, YP, ZP, b4, a, s, f, SSP, SVP_e, SAP_e, ov_e]
  exact Ph_e _ _ _ _ _ _ _ _ _ _ _ (fVP_e i) (fVP_e j)
def vQ (j : ℕ) : W := lc nzQ (vcQ j) fun e => gw (teQ (viQ j e))
def JQ (j : ℕ) : H1 := lc nzQ (vcQ j) fun e => IF (teQ (viQ j e)) - sh0 • gg (teQ (viQ j e))
lemma SVQ_e (i j) : SVQ i j = ip (gg (bL i)) (vQ j).1 := by simp only [SVQ, SmQ, ov_e, vQ, lc_1, ipr, gw_1]
lemma SAQ_e (i j) : SAQ i j = ip (gg (bL i)) (JQ j) := by simp [SAQ, SIQ, SmQ, ov_e, JQ, ipr, AF_e]
lemma fVQ_e (j k) : fVQ j k = ip (fs2 k) (vQ j).1 := by simp only [fVQ, fs2, ipl, SVQ_e]
def ztQ (j : ℕ) : Ts := (gg (bL (idn j)), vQ j, JQ j + lc (nf) (fVQ j) fs2)
lemma ztQ_m (j) : ztQ j ∈ OK (aug QfF sh0 (nf) fs2) := by
  refine ⟨lc_m fun _ => gw_m _, fun u h => ?_⟩
  --> u : W;  h : u ∈ DW  ⊢ ((aug QfF sh0 nf fs2) u) (ztQ j).2.1 = (ip u.1) (ztQ j).2.2
  simp only [ztQ, aug_a, map_add, ipr, fVQ_e, ipc u.1 (fs2 _)]; congr 1
  --> ⊢ (QfF u) (vQ j) - sh0 * (ip u.1) (vQ j).1 = (ip u.1) (JQ j)
  · simp [JQ, vQ, lc_1, ipr, gw_1]; simp [lc, QfF_g _ h]; /-> ⊢ ∑ x ∈ range nzQ, vcQ j x * (ip u.1) (IF (teQ (viQ j x))) - sh0 * ∑ k ∈ range nzQ, vcQ j k * (ip u.1) (gg (teQ (viQ j k))) = ∑ x ∈ range nzQ, vcQ j x * ((ip u.1) (IF (teQ (viQ j x))) - sh0 * (ip u.1) (gg (teQ (viQ j x)))) -/ dsum
  --> ⊢ ∑ k ∈ range nf, (ip (fs2 k)) u.1 * (ip (fs2 k)) (vQ j).1 = ∑ x ∈ range nf, (ip (fs2 x)) (vQ j).1 * (ip (fs2 x)) u.1
  dsum
lemma GQ_e (i j) : GQ i j = Ph gQ (ztQ i) (ztQ j) := by
  have b0 a b : B0Q a b = ip (IF a - sh0 • gg a) (IF b - sh0 • gg b) / gQ - ip (gg a) (IF b - sh0 • gg b) := by
    simp [B0Q, AAF_e, AF_e, ov_e, IF_s]; /-> ⊢ ((ip (IF a)) (IF b) - sh0 * sh0 * (ip (gg a)) (gg b)) / gQ - (1 + 2 * sh0 / gQ) * ((ip (gg a)) (IF b) - sh0 * (ip (gg a)) (gg b)) = ((ip (IF a)) (IF b) - sh0 * (ip (gg a)) (IF b) - sh0 * ((ip (gg a)) (IF b) - sh0 * (ip (gg a)) (gg b))) / gQ - ((ip (gg a)) (IF b) - sh0 * (ip (gg a)) (gg b)) -/ ring
  have b1 t u : B1Q (max t u) (min t u) = B0Q (teQ t) (teQ u) := by
    rw [B1Q, if_pos min_le_max]; refine mm (fun t u => B0Q (teQ t) (teQ u)) (fun a b => ?_) t u
    --> a b : ℕ  ⊢ B0Q (teQ a) (teQ b) = B0Q (teQ b) (teQ a)
    simp only [B0Q, AAF_e, AF_e, ov_e]; /-> ⊢ ((ip (IF (teQ a))) (IF (teQ b)) - sh0 * sh0 * (ip (gg (teQ a))) (gg (teQ b))) / gQ - (1 + 2 * sh0 / gQ) * ((ip (gg (teQ a))) (IF (teQ b)) - sh0 * (ip (gg (teQ a))) (gg (teQ b))) = ((ip (IF (teQ b))) (IF (teQ a)) - sh0 * sh0 * (ip (gg (teQ b))) (gg (teQ a))) / gQ - (1 + 2 * sh0 / gQ) * ((ip (gg (teQ b))) (IF (teQ a)) - sh0 * (ip (gg (teQ b))) (gg (teQ a))) -/ rw [ipc (IF _), ipc (gg _) (gg _), ← IF_s, ipc (IF _) (gg _)]
  have b4 : B4Q j i = ip (JQ i) (JQ j) / gQ - ip (vQ i).1 (JQ j) := by
    simp only [B4Q, B3Q, B2Q, b1, b0, JQ, vQ, lc_1, gw_1, ipl]; simp only [ipr]; dsum
  have a j k : fAQ j k = ip (fs2 k) (JQ j) := by simp only [fAQ, fs2, ipl, SAQ_e]
  have s j k : fSQ j k = ip (fs2 k) (gg (bL j)) := by simp only [fSQ, fs2, ipl, SSQ, ov_e]
  have f k l : ffQ k l = ip (fs2 k) (fs2 l) := by rw [fs2.eq_1 l, ipr]; /-> ⊢ ffQ k l = ∑ k_1 ∈ range (fn2 l), fc2 l k_1 * (ip (fs2 k)) (gg (bL (fi2 l k_1))) -/ simp only [ffQ, s]
  simp only [GQ, YQ, ZQ, b4, a, s, f, SSQ, SVQ_e, SAQ_e, ov_e]
  exact Ph_e _ _ _ _ _ _ _ _ _ _ _ (fVQ_e i) (fVQ_e j)
def vR (j : ℕ) : W := lc nzR (vcR j) fun e => gw (teR (viR j e))
def JR (j : ℕ) : H1 := lc nzR (vcR j) fun e => IC (teR (viR j e)) - sh0 • gg (teR (viR j e))
lemma SVR_e (i j) : SVR i j = ip (gg (bL i)) (vR j).1 := by simp only [SVR, SmR, ov_e, vR, lc_1, ipr, gw_1]
lemma SAR_e (i j) : SAR i j = ip (gg (bL i)) (JR j) := by simp [SAR, SIR, SmR, ov_e, JR, ipr, AC_e]
lemma fVR_e (j k) : fVR j k = ip (fs2 k) (vR j).1 := by simp only [fVR, fs2, ipl, SVR_e]
def ztR (j : ℕ) : Ts := (gg (bL (ofR j)), vR j, JR j + lc (nf) (fVR j) fs2)
lemma ztR_m (j) : ztR j ∈ OK (aug QfC sh0 (nf) fs2) := by
  refine ⟨lc_m fun _ => gw_m _, fun u h => ?_⟩
  --> u : W;  h : u ∈ DW  ⊢ ((aug QfC sh0 nf fs2) u) (ztR j).2.1 = (ip u.1) (ztR j).2.2
  simp only [ztR, aug_a, map_add, ipr, fVR_e, ipc u.1 (fs2 _)]; congr 1
  --> ⊢ (QfC u) (vR j) - sh0 * (ip u.1) (vR j).1 = (ip u.1) (JR j)
  · simp [JR, vR, lc_1, ipr, gw_1]; simp [lc, QfC_g _ h]; /-> ⊢ ∑ x ∈ range nzR, vcR j x * (ip u.1) (IC (teR (viR j x))) - sh0 * ∑ k ∈ range nzR, vcR j k * (ip u.1) (gg (teR (viR j k))) = ∑ x ∈ range nzR, vcR j x * ((ip u.1) (IC (teR (viR j x))) - sh0 * (ip u.1) (gg (teR (viR j x)))) -/ dsum
  --> ⊢ ∑ k ∈ range nf, (ip (fs2 k)) u.1 * (ip (fs2 k)) (vR j).1 = ∑ x ∈ range nf, (ip (fs2 x)) (vR j).1 * (ip (fs2 x)) u.1
  dsum
lemma GR_e (i j) : GR i j = Ph gR (ztR i) (ztR j) := by
  have b0 a b : B0R a b = ip (IC a - sh0 • gg a) (IC b - sh0 • gg b) / gR - ip (gg a) (IC b - sh0 • gg b) := by
    simp [B0R, AAC_e, AC_e, ov_e, IC_s]; /-> ⊢ ((ip (IC a)) (IC b) - sh0 * sh0 * (ip (gg a)) (gg b)) / gR - (1 + 2 * sh0 / gR) * ((ip (gg a)) (IC b) - sh0 * (ip (gg a)) (gg b)) = ((ip (IC a)) (IC b) - sh0 * (ip (gg a)) (IC b) - sh0 * ((ip (gg a)) (IC b) - sh0 * (ip (gg a)) (gg b))) / gR - ((ip (gg a)) (IC b) - sh0 * (ip (gg a)) (gg b)) -/ ring
  have b1 t u : B1R (max t u) (min t u) = B0R (teR t) (teR u) := by
    rw [B1R, if_pos min_le_max]; refine mm (fun t u => B0R (teR t) (teR u)) (fun a b => ?_) t u
    --> a b : ℕ  ⊢ B0R (teR a) (teR b) = B0R (teR b) (teR a)
    simp only [B0R, AAC_e, AC_e, ov_e]; /-> ⊢ ((ip (IC (teR a))) (IC (teR b)) - sh0 * sh0 * (ip (gg (teR a))) (gg (teR b))) / gR - (1 + 2 * sh0 / gR) * ((ip (gg (teR a))) (IC (teR b)) - sh0 * (ip (gg (teR a))) (gg (teR b))) = ((ip (IC (teR b))) (IC (teR a)) - sh0 * sh0 * (ip (gg (teR b))) (gg (teR a))) / gR - (1 + 2 * sh0 / gR) * ((ip (gg (teR b))) (IC (teR a)) - sh0 * (ip (gg (teR b))) (gg (teR a))) -/ rw [ipc (IC _), ipc (gg _) (gg _), ← IC_s, ipc (IC _) (gg _)]
  have b4 : B4R j i = ip (JR i) (JR j) / gR - ip (vR i).1 (JR j) := by
    simp only [B4R, B3R, B2R, b1, b0, JR, vR, lc_1, gw_1, ipl]; simp only [ipr]; dsum
  have a j k : fAR j k = ip (fs2 k) (JR j) := by simp only [fAR, fs2, ipl, SAR_e]
  have s j k : fSR j k = ip (fs2 k) (gg (bL j)) := by simp only [fSR, fs2, ipl, SSR, ov_e]
  have f k l : ffR k l = ip (fs2 k) (fs2 l) := by rw [fs2.eq_1 l, ipr]; /-> ⊢ ffR k l = ∑ k_1 ∈ range (fn2 l), fc2 l k_1 * (ip (fs2 k)) (gg (bL (fi2 l k_1))) -/ simp only [ffR, s]
  simp only [GR, YR, ZR, b4, a, s, f, SSR, SVR_e, SAR_e, ov_e]
  exact Ph_e _ _ _ _ _ _ _ _ _ _ _ (fVR_e i) (fVR_e j)
lemma stage1 (F : Facts) (u) (h : u ∈ DW) : (gQ + gR) * ip u.1 u.1 ≤ aug QfC sh0 nf fs2 u u := by
  have e (u : W) : aug QfC shP (nK + nf) fs1 u u = aug QfC sh0 nf fs2 u u - lv1 * ip u.1 u.1 + ∑ k ∈ range nK, (cs k * ip (gg k) u.1) ^ 2 := by
    have a k : fs1 (nK + k) = fs2 k := by simp [fs1, fs2, lc, fn1, fc1, fi1, fi2, idn, bL]
    have b : ∀ k ∈ range nK, ip (fs1 k) u.1 = cs k * ip (gg k) u.1 := by simp +contextual [fs1, lc, fn1, fc1, fi1, idn]
    simp +contextual only [aug_a, sum_range_add, a, b, shP, sh0, sq]; /-> ⊢ (QfC u) u - lv1 * (ip u.1) u.1 + (∑ x ∈ range nK, cs x * (ip (gg x)) u.1 * (cs x * (ip (gg x)) u.1) + ∑ x ∈ range nf, (ip (fs2 x)) u.1 * (ip (fs2 x)) u.1) = (QfC u) u - 0 * (ip u.1) u.1 + ∑ x ∈ range nf, (ip (fs2 x)) u.1 * (ip (fs2 x)) u.1 - lv1 * (ip u.1) u.1 + ∑ x ∈ range nK, cs x * (ip (gg x)) u.1 * (cs x * (ip (gg x)) u.1) -/ ring
  have := lehm _ _ _ (key1 (aug_s QfC_s shP (nK + nf) fs1) F.f17.1 (fun u h => by
    --> h✝ : u✝ ∈ DW  ⊢ gP * (ip u.1) u.1 ≤ ((aug QfC shP (nK + nf) fs1) u) u
    rw [e, aug_a, gP, sh0]; linarith [stage0 F h, sum_nonneg (s := range nf) fun k _ => mul_self_nonneg (ip (fs2 k) u.1)]) h)
    (n := nK) (fun k => cs k • (0, ztP k)) (fun k => Submodule.smul_mem _ _ ⟨rfl, ztP_m k⟩) (by
      --> ⊢ psd nK fun i j => dl i j - ((Ph2 1 gP) (cs i • (0, ztP i))) (cs j • (0, ztP j))
      convert F.f18 using 3 with i j; simp only [map_smul, LinearMap.smul_apply, dlt_e, GP_e]; simp [Ph2, Ph]; ring)
  --> this : ∑ i ∈ range nK, (sr u.1) (cs i • (0, ztP i)) ^ 2 ≤ ((aug QfC shP (nK + nf) fs1) u) u
  simp [e, sr_a, ztP, idn] at this; rw [gQ, gR]; /-> this : lv1 * (ip u.1) u.1 ≤ ((aug QfC sh0 nf fs2) u) u  ⊢ (gaL + (lv1 - gaL)) * (ip u.1) u.1 ≤ ((aug QfC sh0 nf fs2) u) u -/ linarith
def zz2 (i : ℕ) : Ts × Ts := if i < nl then (ztQ i, 0) else (0, ztR (i - nl))
lemma GM_e (i j) : GM i j = Ph2 gQ gR (zz2 i) (zz2 j) := by
  have x i j : X2 i j = ip (JQ i) (vR j).1 := by
    rw [ipc]; simp only [X2, X1, X0, AF_e, vR, lc_1, gw_1, ipl]; /-> ⊢ ∑ x ∈ range nzR, vcR j x * ∑ x_1 ∈ range nzQ, vcQ i x_1 * (ip (gg (teR (viR j x)))) (IF (teQ (viQ i x_1))) = ∑ k ∈ range nzR, vcR j k * (ip (gg (teR (viR j k)))) (JQ i) -/ simp [JQ, ipr, sh0]
  unfold GM zz2; split_ifs
  --> h✝¹ : i < nl;  h✝ : j < nl  ⊢ GQ i j = ((Ph2 gQ gR) (ztQ i, 0)) (ztQ j, 0)
  · simp [Ph2, GQ_e, Ph]
  --> h✝¹ : i < nl;  h✝ : ¬j < nl
  --> ⊢ 2 * (SVQ (ofR (j - nl)) i + SVR i (j - nl) - X2 i (j - nl) - ∑ k ∈ range nf, fVQ i k * fVR (j - nl) k) = ((Ph2 gQ gR) (ztQ i, 0)) (0, ztR (j - nl))
  · simp [Ph2, Ph, ztQ, ztR, x, SVQ_e, SVR_e, ipl, fVR_e, idn]; /-> ⊢ (ip (gg (bL (ofR (j - nl))))) (vQ i).1 + (ip (gg (bL i))) (vR (j - nl)).1 - (ip (JQ i)) (vR (j - nl)).1 - ∑ x ∈ range nf, fVQ i x * (ip (fs2 x)) (vR (j - nl)).1 = (ip (gg (bL (ofR (j - nl))))) (vQ i).1 + ((ip (gg (bL i))) (vR (j - nl)).1 - ((ip (JQ i)) (vR (j - nl)).1 + ∑ x ∈ range nf, fVQ i x * (ip (fs2 x)) (vR (j - nl)).1)) -/ ring
  --> h✝¹ : ¬i < nl;  h✝ : j < nl  ⊢ 0 = ((Ph2 gQ gR) (0, ztR (i - nl))) (ztQ j, 0)
  · simp [Ph2, Ph]
  --> h✝¹ : ¬i < nl;  h✝ : ¬j < nl
  --> ⊢ GR (i - nl) (j - nl) = ((Ph2 gQ gR) (0, ztR (i - nl))) (0, ztR (j - nl))
  · simp [Ph2, GR_e, Ph]
def uu (k m : ℕ) : H1 := lc (ul k) (UU k m) fun t => gg (gix k t)
lemma onebody (F : Facts) {u} (h : u ∈ DW) {c} (I : HI (fun x => vp x * (u.1 x * u.1 x)) c) :
    lam * ip u.1 u.1 + S2 mL (fun a b => hh a b * (ip (obL a) u.1 * ip (obL b) u.1)) + ∑ k ∈ range 3, ∑ m ∈ range (un k), ip (uu k m) u.1 ^ 2 ≤ KE u u / 2 + c := by
  have A := lehm _ _ _ (key (aug_s QfF_s sh0 nf fs2) (aug_s QfC_s sh0 nf fs2) F.f17.2.1 F.f17.2.2 (fun u h => by simp only [aug_a]; linarith [QCF F h]) (stage1 F) h)
    (n := nR) (fun r => lc (Ln r) (Lc r) fun t => zz2 (Li r t)) (fun r => sum_mem fun t _ => Submodule.smul_mem _ _ (by
      --> r t : ℕ;  x✝ : t ∈ range (Ln r)
      --> ⊢ (fun t => zz2 (Li r t)) t ∈ (OK (aug QfF sh0 nf fs2)).prod (OK (aug QfC sh0 nf fs2))
      beta_reduce; unfold zz2; split_ifs; exacts [⟨ztQ_m _, zero_mem _⟩, ⟨zero_mem _, ztR_m _⟩])) (by
      --> ⊢ psd nR fun i j => dl i j - ((Ph2 gQ gR) (lc (Ln i) (Lc i) fun t => zz2 (Li i t))) (lc (Ln j) (Lc j) fun t => zz2 (Li j t))
      convert F.f19 using 3 with i j; simp [dlt_e, GW, GU, GT, GM_e, lc, mul_sum]; rw [sum_comm]; /-> i j : ℕ  ⊢ ∑ y ∈ range (Ln i), ∑ x ∈ range (Ln j), Lc j x * (Lc i y * ((Ph2 gQ gR) (zz2 (Li i y))) (zz2 (Li j x))) = ∑ x ∈ range (Ln i), ∑ i_1 ∈ range (Ln j), Lc i x * (Lc j i_1 * ((Ph2 gQ gR) (zz2 (Li i x))) (zz2 (Li j i_1))) -/ dsum)
  --> A : ∑ i ∈ range nR, (sr u.1) (lc (Ln i) (Lc i) fun t => zz2 (Li i t)) ^ 2 ≤ ((aug QfF sh0 nf fs2) u) u
  have s i : sr u.1 (zz2 i) = ip (gg (bL i)) u.1 := by
    unfold zz2; split_ifs with l; simp [sr_a, ztQ, idn]; /-> l : ¬i < nl  ⊢ (sr u.1) (0, ztR (i - nl)) = (ip (gg (bL i))) u.1 -/ simp [sr_a, ztR, ofR, Nat.add_sub_cancel' (not_lt.1 l)]
  have e r : sr u.1 (lc (Ln r) (Lc r) fun t => zz2 (Li r t)) = if r < n2 then ip (fs2 r) u.1 else if r - n2 < mL then ip (lc mL (Lp (r - n2)) obL) u.1 else ip (uu (uk (r - n2 - mL)) (um (r - n2 - mL))) u.1 := by
    rw [lc, map_sum, sum_congr rfl fun t l => by rw [map_smul, s, Lc, if_neg (by grind)]]
    --> ⊢ ∑ t ∈ range (Ln r), (if r < n2 then f2 r t else if r - n2 < mL then LC (r - n2) t else UU (uk (r - n2 - mL)) (um (r - n2 - mL)) t) • (ip (gg (bL (Li r t)))) u.1 = …
    split_ifs with a b
    --> a : r < n2  ⊢ ∑ x ∈ range (Ln r), f2 r x • (ip (gg (bL (Li r x)))) u.1 = (ip (fs2 r)) u.1
    · simp [Ln, Li, a, fs2, ipl, fn2, fc2, fi2]
    --> a : ¬r < n2;  b : r - n2 < mL
    --> ⊢ ∑ x ∈ range (Ln r), LC (r - n2) x • (ip (gg (bL (Li r x)))) u.1 = (ip (lc mL (Numerics.Lp (r - n2)) obL)) u.1
    · unfold obL; /-> ⊢ … = (ip (lc mL (Numerics.Lp (r - n2)) fun k => lc nL (CL k) fun i => gg (bL i))) u.1 -/ simp [Ln, Li, a, b, lc_lc, ipl, LC]
    --> a : ¬r < n2;  b : ¬r - n2 < mL
    --> ⊢ ∑ x ∈ range (Ln r), UU (uk (r - n2 - mL)) (um (r - n2 - mL)) x • (ip (gg (bL (Li r x)))) u.1 = …
    · simp [Ln, Li, a, b, uu, ipl, gix]
  have f k : fs2 (n2 + k) = sd • obL k := by simp [fs2, fn2, fc2, fi2, obL, lc, smul_sum, mul_smul]
  have B : 0 ≤ ∑ r ∈ range mL, ip (lc mL (Lp r) obL) u.1 ^ 2 - ∑ k ∈ range mL, (sd * ip (obL k) u.1) ^ 2 - S2 mL fun a b => hh a b * (ip (obL a) u.1 * ip (obL b) u.1) := by
    refine (F.f20 fun a => ip (obL a) u.1).trans_eq ?_
    --> ⊢ ∑ i ∈ range mL, ∑ j ∈ range mL, (ip (obL i)) u.1 * (fun a b => ∑ r ∈ range mL, Numerics.Lp r a * Numerics.Lp r b - sd * sd * dlt a b - hh a b) i j * (ip (obL j)) u.1 = …
    simp only [mul_sub, sub_mul, sum_sub_distrib]; congr 1; congr 1
    --> ⊢ ∑ x ∈ range mL, ∑ x_1 ∈ range mL, ((ip (obL x)) u.1 * ∑ r ∈ range mL, Numerics.Lp r x * Numerics.Lp r x_1) * (ip (obL x_1)) u.1 = …
    · simp only [ipl, sq, sum_mul_sum]; simp only [mul_sum, sum_mul]; rw [sum_comm_cycle]; /-> ⊢ ∑ z ∈ range mL, ∑ x ∈ range mL, ∑ y ∈ range mL, (ip (obL x)) u.1 * (Numerics.Lp z x * Numerics.Lp z y) * (ip (obL y)) u.1 = ∑ x ∈ range mL, ∑ i ∈ range mL, ∑ j ∈ range mL, Numerics.Lp x i * (ip (obL i)) u.1 * (Numerics.Lp x j * (ip (obL j)) u.1) -/ dsum
    --> ⊢ ∑ x ∈ range mL, ∑ x_1 ∈ range mL, (ip (obL x)) u.1 * (sd * sd * dlt x x_1) * (ip (obL x_1)) u.1 = …
    · refine sum_congr rfl fun a l => ?_; simp [dlt, mem_range.1 l]; /-> a : ℕ;  l : a ∈ range mL  ⊢ (ip (obL a)) u.1 * (sd * sd) * (ip (obL a)) u.1 = (sd * (ip (obL a)) u.1) ^ 2 -/ ring
    --> ⊢ ∑ x ∈ range mL, ∑ x_1 ∈ range mL, (ip (obL x)) u.1 * hh x x_1 * (ip (obL x_1)) u.1 = …
    unfold S2; /-> ⊢ … = ∑ a ∈ range mL, ∑ b ∈ range mL, (fun a b => …) a b -/ dsum
  have n (a b : ℕ) : ¬ a + b < a := by omega
  simp only [e] at A
  --> A : ∑ x ∈ range nR, (if x < n2 then (ip (fs2 x)) u.1 else if x - n2 < mL then (ip (lc mL (Numerics.Lp (x - n2)) obL)) u.1 else (ip (uu (uk (x - n2 - mL)) (um (x - n2 - mL)))) u.1) ^ 2 ≤ ((aug QfF sh0 nf fs2) u) u
  simp +contextual only [nR, aug_a, nf, sum_range_add, ← mem_range (n := n2), ← sq] at A
  simp only [mem_range, if_true, n, if_false, Nat.add_sub_cancel_left, uk, um, f, map_smul, LinearMap.smul_apply, smul_eq_mul, sh0] at A
  simp +contextual only [← mem_range, if_true] at A
  --> A : ∑ x ∈ range n2, (ip (fs2 x)) u.1 ^ 2 + (∑ x ∈ range mL, (ip (lc mL (Numerics.Lp x) obL)) u.1 ^ 2 + (∑ x ∈ range (un 0), (ip (uu 0 x)) u.1 ^ 2 + (∑ x ∈ range (un 1), (ip (uu 1 x)) u.1 ^ 2 + ∑ x ∈ range (un 2), (ip (uu 2 x)) u.1 ^ 2))) ≤ (QfF u) u - 0 * (ip u.1) u.1 + (∑ x ∈ range n2, (ip (fs2 x)) u.1 ^ 2 + ∑ x ∈ range mL, (sd * (ip (obL x)) u.1) ^ 2)
  simp only [sum_range_succ, sum_range_zero]; /-> ⊢ … + (0 + ∑ m ∈ range (un 0), (ip (uu 0 m)) u.1 ^ 2 + ∑ m ∈ range (un 1), (ip (uu 1 m)) u.1 ^ 2 + ∑ m ∈ range (un 2), (ip (uu 2 m)) u.1 ^ 2) ≤ KE u u / 2 + c -/ linarith [QFT F h I]
abbrev H2 := H (Space × Space)
lemma tp_m (a b : H1) : (fun x : Space × Space => a x.1 * b x.2) ∈ HS _ :=
  ⟨by fun_prop, ((hi a.i).prod (hi b.i)).i, bmul (a.b.imp fun _ h _ => h _) (b.b.imp fun _ h _ => h _)⟩
def tp (a b : H1) : H2 := mk _ (tp_m a b)
@[simp] lemma tp_a (a b x) : tp a b x = a x.1 * b x.2 := rfl
lemma tp_l (n c f b) : tp (lc n c f) b = lc n c fun i => tp (f i) b := by ext; simp; /-> x✝ : Space × Space  ⊢ (∑ i ∈ range n, c i * (f i) x✝.1) * b x✝.2 = ∑ i ∈ range n, c i * ((f i) x✝.1 * b x✝.2) -/ dsum
lemma tp_r (n c f b) : tp b (lc n c f) = lc n c fun i => tp b (f i) := by ext; simp; /-> x✝ : Space × Space  ⊢ b x✝.1 * ∑ i ∈ range n, c i * (f i) x✝.2 = ∑ i ∈ range n, c i * (b x✝.1 * (f i) x✝.2) -/ dsum
lemma tp_ip (a b c d) : ip (tp a b) (tp c d) = ip a c * ip b d := (((hip a c).prod (hip b d)).f fun x => by simp; ring).e
lemma mpS : MeasurePreserving (Prod.swap : Space × Space → _) := Measure.measurePreserving_swap
def tw (f : H2) : H2 := mk (fun x => f x.swap) ⟨by fun_prop, ((hi f.i).mp mpS).i, f.b.imp fun _ h _ => h _⟩
@[simp] lemma tw_a (f x) : tw f x = f x.swap := rfl
lemma tw_ip (a b f) : ip (tp a b) (tw f) = ip (tp b a) f := (((hip (tp b a) f).mp mpS).f fun x => by simp only [tp_a, tw_a, Prod.fst_swap, Prod.snd_swap]; ring).e
def HR (f g : H2) (c : ℝ) := HI (fun x : Space × Space => f x * g x * KL (x.1 - x.2)) c
section
variable {f g h : H2} {c d : ℝ} {n : ℕ} {v : ℕ → ℝ} {u : ℕ → H2}
lemma HR.s (a : HR f g c) : HR g f c := HI.f a fun _ => by ring
lemma HR.v' (a : HR f g c) (e : d = c) : HR f g d := HI.v a e
lemma HR.al (a : HR f h c) (b : HR g h d) : HR (f + g) h (c + d) := (HI.add a b).f fun _ => by rw [add_a]; /-> ⊢ (f x✝ + g x✝) * h x✝ * KL (x✝.1 - x✝.2) = f x✝ * h x✝ * KL (x✝.1 - x✝.2) + g x✝ * h x✝ * KL (x✝.1 - x✝.2) -/ ring
lemma HR.ar (a : HR h f c) (b : HR h g d) : HR h (f + g) (c + d) := (a.s.al b.s).s
lemma HR.ml (a : HR f h c) (d : ℝ) : HR (d • f) h (d * c) := (HI.mul a d).f fun _ => by rw [smul_a]; /-> ⊢ d * f x✝ * h x✝ * KL (x✝.1 - x✝.2) = d * (f x✝ * h x✝ * KL (x✝.1 - x✝.2)) -/ ring
lemma HR.sl (a : ∀ i < n, HR (u i) h (v i)) : HR (∑ i ∈ range n, u i) h (∑ i ∈ range n, v i) := (HI.sum _ fun i l => a i (mem_range.1 l)).f fun _ => by rw [sum_a]; /-> ⊢ (∑ i ∈ range n, (u i) x✝) * h x✝ * KL (x✝.1 - x✝.2) = ∑ i ∈ range n, (u i) x✝ * h x✝ * KL (x✝.1 - x✝.2) -/ dsum
lemma HR.sr (a : ∀ i < n, HR h (u i) (v i)) : HR h (∑ i ∈ range n, u i) (∑ i ∈ range n, v i) := (HR.sl fun i l => (a i l).s).s
lemma HR.ll (w) (a : ∀ i < n, HR (u i) h (v i)) : HR (lc n w u) h (∑ i ∈ range n, w i * v i) := HR.sl fun i l => (a i l).ml _
lemma HR.lr (w) (a : ∀ i < n, HR h (u i) (v i)) : HR h (lc n w u) (∑ i ∈ range n, w i * v i) := (HR.ll w fun i l => (a i l).s).s
end
lemma ER.hr {a b c d v} (h : ER KL a b c d v) : HR (tp a c) (tp b d) v := HI.f h fun _ => by simp only [tp_a]; /-> ⊢ a x✝.1 * c x✝.2 * (b x✝.1 * d x✝.2) * KL (x✝.1 - x✝.2) = a x✝.1 * b x✝.1 * (c x✝.2 * d x✝.2) * KL (x✝.1 - x✝.2) -/ ring
lemma baz {f z : H2} {c d} (a : HI (fun x : Space × Space => KU (x.1 - x.2) * (f x * f x)) c) (b : HR z z d) : 2 * ip z f - d ≤ c := by
  refine (((hip z f).mul 2).sub b).ae a ?_
  --> ⊢ ∀ᵐ (x : Space × Space), 2 * (z x * f x) - z x * z x * KL (x.1 - x.2) ≤ KU (x.1 - x.2) * (f x * f x)
  have : ∀ᵐ x : Space × Space, x.1 ≠ x.2 := (Measure.ae_prod_iff_ae_ae (isOpen_ne_fun continuous_fst continuous_snd).measurableSet).2 (.of_forall fun x => (volume.ae_ne x).mono fun _ => Ne.symm)
  filter_upwards [this] with x h
  --> x : Space × Space;  h : x.1 ≠ x.2
  have := norm_pos_iff.2 (sub_ne_zero.2 h); unfold KU KL; field_simp; /-> this : 0 < ‖x.1 - x.2‖  ⊢ z x * ‖x.1 - x.2‖ * (2 * f x - z x * ‖x.1 - x.2‖) ≤ f x ^ 2 -/ nlinarith [sq_nonneg (f x - z x * ‖x.1 - x.2‖)]
def pm2 (n : ℕ) (c : ℕ → ℕ → ℝ) (g : ℕ → H1) : H2 := ∑ a ∈ range n, lc n (c a) fun b => tp (g a) (g b)
lemma pm2_ip (n c g f) : ip (pm2 n c g) f = S2 n fun a b => c a b * ip (tp (g a) (g b)) f := by simp [pm2, lc, S2]
def Gd (k : ℕ) : H2 := lc (ue k) (cd k) fun t => tp (gg (bL (ud k t))) (gg (bL (ud k t)))
def Gk (k : ℕ) : H2 := pm2 nL (DD k) (fun i => gg (bL i)) + Gd k
lemma hKc (k i j) : HR (tp (gg (bL i)) (gg (bL j))) (Gd k) (Kc k i j) := by
  refine (HR.lr _ fun t _ => (ergL _ _ _ _).hr).v' ?_
  --> ⊢ Kc k i j = ∑ i_1 ∈ range (ue k), cd k i_1 * erg kL (bL i) (bL (ud k i_1)) (bL j) (bL (ud k i_1))
  rw [Kc, K0, if_pos min_le_max]; refine sum_congr rfl fun t _ => ?_
  --> t : ℕ;  x✝ : t ∈ range (ue k)
  --> ⊢ (if cd k t = 0 then 0 else cd k t * (pg k t (max i j) 4 * pg k t (min i j) 4 * kL (pg k t (max i j) 3 + pg k t (min i j) 3) (sqr (pg k t (max i j) 0 - pg k t (min i j) 0) + sqr (pg k t (max i j) 1 - pg k t (min i j) 1) + sqr (pg k t (max i j) 2 - pg k t (min i j) 2)))) = cd k t * erg kL (bL i) (bL (ud k t)) (bL j) (bL (ud k t))
  split_ifs with h; /-> h : cd k t = 0  ⊢ 0 = cd k t * erg kL (bL i) (bL (ud k t)) (bL j) (bL (ud k t)) -/ simp [h]
  --> h : ¬cd k t = 0
  --> ⊢ cd k t * (pg k t (max i j) 4 * pg k t (min i j) 4 * kL (pg k t (max i j) 3 + pg k t (min i j) 3) (sqr (pg k t (max i j) 0 - pg k t (min i j) 0) + sqr (pg k t (max i j) 1 - pg k t (min i j) 1) + sqr (pg k t (max i j) 2 - pg k t (min i j) 2))) = cd k t * erg kL (bL i) (bL (ud k t)) (bL j) (bL (ud k t))
  congr 1; /-> ⊢ pg k t (max i j) 4 * pg k t (min i j) 4 * kL (pg k t (max i j) 3 + pg k t (min i j) 3) (sqr (pg k t (max i j) 0 - pg k t (min i j) 0) + sqr (pg k t (max i j) 1 - pg k t (min i j) 1) + sqr (pg k t (max i j) 2 - pg k t (min i j) 2)) = erg kL (bL i) (bL (ud k t)) (bL j) (bL (ud k t)) -/ exact mm (fun i j => erg kL (bL i) (bL (ud k t)) (bL j) (bL (ud k t))) (fun _ _ => erg_s ..) i j
lemma hKD (F : Facts) (k) {i j} (x : i < nL) (y : j < nL) : HR (tp (gg (bL i)) (gg (bL j))) (Gk k) (KD k i j) := by
  refine HR.ar (HR.sr fun a p => HR.lr _ fun b q => (ergL _ _ _ _).hr.v' ?_) (hKc k i j)
  --> a : ℕ;  p : a < nL;  b : ℕ;  q : b < nL  ⊢ ee (ix i a) (ix j b) = erg kL (bL i) (bL a) (bL j) (bL b)
  unfold ee; rw [(pnL F i x a p).1, (pnL F j y b q).1]; split_ifs with h
  --> h : max j b ≤ max i a  ⊢ e0L (ix i a) (ix j b) = erg kL (bL i) (bL a) (bL j) (bL b)
  · exact e0L_e F x p y q h
  --> h : ¬max j b ≤ max i a  ⊢ e0L (ix j b) (ix i a) = erg kL (bL i) (bL a) (bL j) (bL b)
  rw [erg_s]; /-> ⊢ e0L (ix j b) (ix i a) = erg kL (bL j) (bL b) (bL i) (bL a) -/ exact e0L_e F y q x p (by omega)
lemma hK2 (F : Facts) (k a b) : HR (tp (obL a) (obL b)) (Gk k) (K2 k a b) := by
  unfold obL; rw [tp_l]; refine HR.ll _ fun i x => ?_; rw [tp_r]; /-> i : ℕ;  x : i < nL  ⊢ HR (lc nL (CL b) fun i_1 => tp (gg (bL i)) (gg (bL i_1))) (Gk k) (K1 k i b) -/ exact HR.ll _ fun j y => hKD F k x y
lemma hrho (F : Facts) (k l) : HR (Gk k) (Gk l) (rho k l) := by
  rw [rho, add_assoc]
  --> ⊢ HR (Gk k) (Gk l) (∑ i ∈ range nL, ∑ j ∈ range nL, DD k i j * KD l i j + (∑ i ∈ range nL, ∑ j ∈ range nL, DD l i j * Kc k i j + ∑ t ∈ range (ue k), cd k t * ∑ u ∈ range (ue l), cd l u * eg (bL (ud k t)) (bL (ud l u))))
  exact HR.al (HR.sl fun i x => HR.ll _ fun j y => hKD F l x y) (HR.ar (HR.sr fun i x => HR.lr _ fun j y => (hKc k i j).s) (HR.ll _ fun t _ => HR.lr _ fun u _ => (ergL _ _ _ _).hr))
def Fi (s m : ℕ) : H2 := (1 / 2 : ℝ) • (tp (obL (pa m)) (obL (pb m)) + sn s • tp (obL (pb m)) (obL (pa m)))
lemma sn2 (s) : sn s * sn s = 1 := by unfold sn; split_ifs <;> simp
lemma erL_s (a b) : erL a b = erL b a := add_comm _ _
lemma hR0 (F : Facts) (s) {m n} (x : m < np) (y : n < np) : HR (Fi s m) (Fi s n) (R0 s m n) := by
  have A {a b} (p : a < mL) (q : b < mL) {c d} (u : c < mL) (v : d < mL) := (((erL_e F p u q v).hr.al ((erL_e F q u p v).hr.ml (sn s))).ml (1 / 2)).s
  --> A : ∀ {a b : ℕ}, a < mL → b < mL → ∀ {c d : ℕ}, c < mL → d < mL → HR (tp (obL c) (obL d)) ((1 / 2) • (tp (obL a) (obL b) + sn s • tp (obL b) (obL a))) (1 / 2 * (erL (ix a c) (ix b d) + sn s * erL (ix b c) (ix a d)))
  obtain ⟨b, a⟩ := F.f23 m x; obtain ⟨d, c⟩ := F.f23 n y
  --> b : pb m ≤ pa m;  a : pa m < mL;  d : pb n ≤ pa n;  c : pa n < mL
  refine (((A a (b.trans_lt a) c (d.trans_lt c)).al ((A a (b.trans_lt a) (d.trans_lt c) c).ml (sn s))).ml (1 / 2)).s.v' ?_
  --> ⊢ R0 s m n = 1 / 2 * (1 / 2 * (erL (ix (pa m) (pa n)) (ix (pb m) (pb n)) + sn s * erL (ix (pb m) (pa n)) (ix (pa m) (pb n))) + sn s * (1 / 2 * (erL (ix (pa m) (pb n)) (ix (pb m) (pa n)) + sn s * erL (ix (pb m) (pb n)) (ix (pa m) (pa n)))))
  simp only [R0, erL_s (ix (pb m) _)]; /-> ⊢ (… + sn s * …) / 2 = 1 / 2 * (1 / 2 * (erL (ix (pa m) (pa n)) (ix (pb m) (pb n)) + sn s * erL (ix (pa m) (pb n)) (ix (pb m) (pa n))) + sn s * (1 / 2 * (erL (ix (pa m) (pb n)) (ix (pb m) (pa n)) + sn s * erL (ix (pa m) (pa n)) (ix (pb m) (pb n))))) -/ linear_combination (-erL (ix (pa m) (pa n)) (ix (pb m) (pb n)) / 4) * sn2 s
lemma fold (n) (h : PI_ n) (f : ℕ → ℕ → ℝ) : S2 n f = ∑ m ∈ range (tr n), th (pa m) (pb m) * (f (pa m) (pb m) + f (pb m) (pa m)) := by
  rw [th_sum]; induction n with
  --> h : PI_ 0  ⊢ ∑ t ∈ range 0, ∑ s ∈ range (t + 1), th t s * (f t s + f s t) = ∑ m ∈ range (tr 0), …
  | zero => rfl
  | succ n ih =>
    --> ih : PI_ n → ∑ t ∈ range n, ∑ s ∈ range (t + 1), th t s * (f t s + f s t) = ∑ m ∈ range (tr n), th (pa m) (pb m) * (f (pa m) (pb m) + f (pb m) (pa m))
    --> h : PI_ (n + 1)
    --> ⊢ ∑ t ∈ range (n + 1), ∑ s ∈ range (t + 1), th t s * (f t s + f s t) = ∑ m ∈ range (tr (n + 1)), …
    rw [sum_range_succ, ih fun a x b y => h a (by omega) b (by omega), show tr (n + 1) = tr n + (n + 1) by unfold tr; grind, sum_range_add _ (tr n)]
    --> ⊢ ∑ m ∈ range (tr n), … + ∑ s ∈ range (n + 1), th n s * (f n s + f s n) = ∑ x ∈ range (tr n), th (pa x) (pb x) * (f (pa x) (pb x) + f (pb x) (pa x)) + ∑ x ∈ range (n + 1), th (pa (tr n + x)) (pb (tr n + x)) * (f (pa (tr n + x)) (pb (tr n + x)) + f (pb (tr n + x)) (pa (tr n + x)))
    congr 1; refine sum_congr rfl fun b l => ?_
    --> b : ℕ;  l : b ∈ range (n + 1)
    --> ⊢ th n b * (f n b + f b n) = th (pa (tr n + b)) (pb (tr n + b)) * (f (pa (tr n + b)) (pb (tr n + b)) + f (pb (tr n + b)) (pa (tr n + b)))
    have := h n (by omega) b (by grind); rw [ix, max_eq_left (by grind), min_eq_right (by grind)] at this; /-> this : pa (tr n + b) = n ∧ pb (tr n + b) = b -/ rw [this.1, this.2]
lemma surj {n} {R : ℕ → ℕ → ℝ} (h : psd n fun i j => R i j - 0.0001 * dlt i j) (y : ℕ → ℝ) : ∃ u : ℕ → ℝ, ∀ i ∈ range n, y i = ∑ j ∈ range n, R i j * u j := by
  let A : Matrix (Fin n) (Fin n) ℝ := .of fun i j => R i j
  have ex (v : Fin n → ℝ) : ∃ u : ℕ → ℝ, ∀ i : Fin n, u i = v i := ⟨fun i => if h : i < n then v ⟨i, h⟩ else 0, by simp⟩
  have : Surjective A.mulVecLin := LinearMap.injective_iff_surjective.1 ((injective_iff_map_eq_zero _).2 fun v e => by
    --> v : Fin n → ℝ;  e : A.mulVecLin v = 0  ⊢ v = 0
    obtain ⟨u, hu⟩ := ex v
    --> u : ℕ → ℝ;  hu : ∀ (i : Fin n), u ↑i = v i
    have := h u
    have z (i : Fin n) : ∑ j : Fin n, R i j * v j = 0 := congrFun e i
    simp +contextual only [dlt_e, mul_assoc, sub_mul, ← mul_sum, sum_sub_distrib, sdl] at this
    --> this : 0 ≤ ∑ x ∈ range n, u x * (∑ x_1 ∈ range n, R x x_1 * u x_1 - 1e-4 * u x)
    simp only [Finset.sum_range, hu, z, zero_sub, mul_neg, sum_neg_distrib, mul_left_comm (v _), ← mul_sum] at this
    --> this : 0 ≤ -(1e-4 * ∑ i, v i * v i)
    exact dotProduct_self_eq_zero.1 (le_antisymm (by unfold dotProduct; linarith) (sum_nonneg fun _ _ => mul_self_nonneg _)))
  obtain ⟨v, e⟩ := this fun i => y i; obtain ⟨u, hu⟩ := ex v
  --> v : Fin n → ℝ;  e : A.mulVecLin v = fun i => y ↑i;  u : ℕ → ℝ;  hu : ∀ (i : Fin n), u ↑i = v i
  exact ⟨u, fun i l => by simp only [Finset.sum_range, hu]; /-> i : ℕ;  l : i ∈ range n  ⊢ y i = ∑ x, R i ↑x * v x -/ exact (congrFun e ⟨i, mem_range.1 l⟩).symm⟩
def yv (f : H2) (a b : ℕ) := ip (tp (obL a) (obL b)) f
def zk (f : H2) (k : ℕ) := S2 mL fun a b => AY k a b * yv f a b
def Fn (f g : H2) := S4 mL (fun a b c d => Wt a b c d * (yv f a b * yv g c d)) + 2 * ∑ k ∈ range 3, zk f k * ip (Gk k) g - S2 3 fun k l => rho k l * (zk f k * zk g l)
lemma block (F : Facts) {s} (hs : s < 2) {f : H2} (sy : ∀ a b, yv f b a = sn s * yv f a b) {c} (I : HI (fun x : Space × Space => KU (x.1 - x.2) * (f x * f x)) c) : Fn f f ≤ c := by
  obtain ⟨Y, hY⟩ : ∃ Y : ℕ → ℝ, ∀ m, yv f (pa m) (pb m) = Y m := ⟨_, fun _ => rfl⟩
  have fo (c : ℕ → ℕ → ℝ) : S2 mL (fun a b => c a b * yv f a b) = ∑ m ∈ range np, th (pa m) (pb m) * (c (pa m) (pb m) + sn s * c (pb m) (pa m)) * Y m := by
    rw [fold _ (pmL F)]; refine sum_congr rfl fun m _ => ?_; rw [sy (pa m), hY]; /-> m : ℕ;  x✝ : m ∈ range np  ⊢ th (pa m) (pb m) * (c (pa m) (pb m) * Y m + c (pb m) (pa m) * (sn s * Y m)) = … -/ ring
  obtain ⟨u, hu⟩ := surj (F.f21 s hs) Y
  --> u : ℕ → ℝ;  hu : ∀ i ∈ range np, Y i = ∑ j ∈ range np, RR s i j * u j
  have Rs m n : RR s m n = RR s n m := by
    by_cases h : m = n; /-> h : m = n -/ rw [h]
    --> h : ¬m = n
    simp [RR, R0, dlt, h, Ne.symm h, ix_s (pa n), ix_s (pb n), erL_s (ix (pb m) (pa n))]
  have mv (v : ℕ → ℝ) : ∑ m ∈ range np, v m * Y m = ∑ n ∈ range np, u n * ∑ m ∈ range np, RR s n m * v m := by
    simp +contextual only [hu, mul_sum]; rw [sum_comm]; rsum; rsum; rw [Rs]; /-> x✝² : x✝³ ∈ range np;  x✝ : x✝¹ ∈ range np  ⊢ v x✝¹ * (RR s x✝³ x✝¹ * u x✝³) = u x✝³ * (RR s x✝³ x✝¹ * v x✝¹) -/ ring
  have e1 : S4 mL (fun a b c d => Wt a b c d * (yv f a b * yv f c d)) = S2 np fun m n => W2 s m n * Y n * Y m := by
    trans S2 mL fun a b => (S2 mL fun c d => Wt a b c d * yv f c d) * yv f a b
    --> ⊢ … = S2 mL fun a b => (S2 mL fun c d => Wt a b c d * yv f c d) * yv f a b
    · unfold S4 S2; /-> ⊢ ∑ a ∈ range mL, ∑ b ∈ range mL, (fun a b => ∑ a_1 ∈ range mL, ∑ b_1 ∈ range mL, (fun a b c d => Wt a b c d * (yv f a b * yv f c d)) a b a_1 b_1) a b = ∑ a ∈ range mL, ∑ b ∈ range mL, (fun a b => (∑ a_1 ∈ range mL, ∑ b_1 ∈ range mL, (fun c d => Wt a b c d * yv f c d) a_1 b_1) * yv f a b) a b -/ dsum
    --> ⊢ (S2 mL fun a b => (S2 mL fun c d => Wt a b c d * yv f c d) * yv f a b) = S2 np fun m n => W2 s m n * Y n * Y m
    simp only [fo]; simp only [S2, W2, W1]; dsum
  have e2 : (S2 np fun m n => W2 s m n * Y n * Y m) = S2 np fun m n => W3 s m n * Y n * Y m := by
    trans ((S2 np fun m n => W2 s m n * Y n * Y m) + S2 np fun m n => W2 s n m * Y m * Y n) / 2
    --> ⊢ … = ((S2 np fun m n => W2 s m n * Y n * Y m) + S2 np fun m n => W2 s n m * Y m * Y n) / 2
    · rw [S2s np fun m n => W2 s n m * Y m * Y n]; /-> ⊢ … = (… + S2 np fun a b => W2 s a b * Y b * Y a) / 2 -/ ring
    --> ⊢ (… + S2 np fun m n => W2 s n m * Y m * Y n) / 2 = …
    unfold S2 W3; /-> ⊢ (∑ a ∈ range np, ∑ b ∈ range np, (fun m n => W2 s m n * Y n * Y m) a b + ∑ a ∈ range np, ∑ b ∈ range np, (fun m n => W2 s n m * Y m * Y n) a b) / 2 = ∑ a ∈ range np, ∑ b ∈ range np, (fun m n => (W2 s m n + W2 s n m) / 2 * Y n * Y m) a b -/ dsum
  have rw_ m n : RW s (max m n) (min m n) = ∑ k ∈ range np, RR s m k * WR s n k := by
    rw [RW, if_pos min_le_max]; refine mm (fun m n => ∑ k ∈ range np, RR s m k * WR s n k) (fun _ _ => ?_) m n
    --> ⊢ ∑ k ∈ range np, RR s x✝¹ k * WR s x✝ k = ∑ k ∈ range np, RR s x✝ k * WR s x✝¹ k
    simp only [WR, W3, mul_sum]; rw [sum_comm]; /-> ⊢ ∑ y ∈ range np, ∑ x ∈ range np, RR s x✝¹ x * (RR s x✝ y * ((W2 s x y + W2 s y x) / 2)) = ∑ k ∈ range np, ∑ i ∈ range np, RR s x✝ k * (RR s x✝¹ i * ((W2 s k i + W2 s i k) / 2)) -/ dsum
  have e3 : (S2 np fun m n => W3 s m n * Y n * Y m) = S2 np fun m n => u m * RW s (max m n) (min m n) * u n := by
    simp only [S2, ← sum_mul, mv, rw_, ← WR.eq_1]; rsum; simp only [mul_sum, sum_mul]; rw [sum_comm]; /-> x✝ : x✝¹ ∈ range np  ⊢ ∑ y ∈ range np, ∑ x ∈ range np, u x✝¹ * (RR s x✝¹ x * (u y * WR s y x)) = ∑ x ∈ range np, ∑ i ∈ range np, u x✝¹ * (RR s x✝¹ i * WR s x i) * u x -/ dsum
  have e4 k : zk f k = ∑ m ∈ range np, u m * AR s k m := by rw [zk, fo, mv]; /-> ⊢ ∑ n ∈ range np, u n * ∑ m ∈ range np, RR s n m * (th (pa m) (pb m) * (AY k (pa m) (pb m) + sn s * AY k (pb m) (pa m))) = ∑ m ∈ range np, u m * AR s k m -/ rfl
  have X : HR (lc np u (Fi s)) (lc 3 (zk f) Gk) (∑ n ∈ range np, u n * ∑ k ∈ range 3, zk f k * Rc s k n) :=
    HR.ll _ fun m _ => HR.lr _ fun k _ => (((hK2 F k _ _).al ((hK2 F k _ _).ml _)).ml _).v' (by rw [Rc]; /-> m : ℕ;  x✝¹ : m < np;  k : ℕ;  x✝ : k < 3  ⊢ (K2 k (pa m) (pb m) + sn s * K2 k (pb m) (pa m)) / 2 = 1 / 2 * (K2 k (pa m) (pb m) + sn s * K2 k (pb m) (pa m)) -/ ring)
  have B := baz I (((HR.ll u fun m x => HR.lr u fun n y => hR0 F s x y).ar X).al (X.s.ar (HR.ll _ fun k _ => HR.lr _ fun l _ => hrho F k l)))
  --> B : 2 * (ip ((lc np u fun m => Fi s m) + lc 3 (zk f) Gk)) f - (∑ i ∈ range np, u i * ∑ i_1 ∈ range np, u i_1 * R0 s i i_1 + ∑ n ∈ range np, u n * ∑ k ∈ range 3, zk f k * Rc s k n + (∑ n ∈ range np, u n * ∑ k ∈ range 3, zk f k * Rc s k n + ∑ i ∈ range 3, zk f i * ∑ i_1 ∈ range 3, zk f i_1 * rho i i_1)) ≤ c
  have e5 m : ip (Fi s m) f = Y m := by
    have := sy (pa m) (pb m); rw [← hY]; simp only [yv] at this ⊢; simp [Fi, this, ← mul_assoc, sn2]; /-> this : (ip (tp (obL (pb m)) (obL (pa m)))) f = sn s * (ip (tp (obL (pa m)) (obL (pb m)))) f  ⊢ 2⁻¹ * (ip (tp (obL (pa m)) (obL (pb m)))) f + 2⁻¹ * (ip (tp (obL (pa m)) (obL (pb m)))) f = (ip (tp (obL (pa m)) (obL (pb m)))) f -/ ring
  simp only [map_add, LinearMap.add_apply, lc, ip_sl, e5] at B
  --> B : 2 * (∑ x ∈ range np, u x * Y x + ∑ i ∈ range 3, zk f i * (ip (Gk i)) f) - … ≤ c
  have e6 : ∑ m ∈ range np, u m * ∑ n ∈ range np, u n * R0 s m n ≤ ∑ m ∈ range np, u m * Y m := by
    simp +contextual only [hu, mul_sum]; refine sum_le_sum fun m _ => sum_le_sum fun n _ => ?_
    --> m : ℕ;  x✝¹ : m ∈ range np;  n : ℕ;  x✝ : n ∈ range np
    --> ⊢ u m * (u n * R0 s m n) ≤ u m * (RR s m n * u n)
    have : 0 ≤ u m ^ 2 * (s : ℝ) := by positivity
    by_cases h : m = n
    --> h : m = n
    · subst h; /-> ⊢ u m * (u m * R0 s m m) ≤ u m * (RR s m m * u m) -/ by_cases l : pa m = pb m <;> simp [RR, dlt, l] <;> linarith
    --> h : ¬m = n
    · simp [RR, dlt, h]; /-> ⊢ u m * (u n * R0 s m n) ≤ u m * (R0 s m n * u n) -/ linarith
  have e7 : 0 ≤ ∑ m ∈ range np, u m * Y m - (S2 np fun m n => u m * RW s (max m n) (min m n) * u n) - 2 * ∑ n ∈ range np, u n * ∑ k ∈ range 3, zk f k * Rc s k n := by
    refine (F.f22 s hs u).trans_eq ?_
    --> ⊢ ∑ i ∈ range np, ∑ j ∈ range np, u i * (fun m n => RR s m n - RW s (max m n) (min m n) - 2 * ∑ k ∈ range 3, AR s k m * Rc s k n) i j * u j = …
    simp only [mul_sub, sub_mul, sum_sub_distrib]; congr 1; congr 1
    --> ⊢ ∑ x ∈ range np, ∑ x_1 ∈ range np, u x * RR s x x_1 * u x_1 = ∑ m ∈ range np, u m * Y m
    · simp +contextual only [hu]; /-> ⊢ … = ∑ x ∈ range np, u x * ∑ j ∈ range np, RR s x j * u j -/ dsum
    --> ⊢ ∑ x ∈ range np, ∑ x_1 ∈ range np, u x * (2 * ∑ k ∈ range 3, AR s k x * Rc s k x_1) * u x_1 = …
    rw [sum_comm]; simp only [e4, mul_sum, sum_mul]; rsum; rw [sum_comm]; /-> x✝ : x✝¹ ∈ range np  ⊢ ∑ y ∈ range 3, ∑ x ∈ range np, u x * (2 * (AR s y x * Rc s y x✝¹)) * u x✝¹ = ∑ x ∈ range 3, ∑ i ∈ range np, 2 * (u x✝¹ * (u i * AR s x i * Rc s x x✝¹)) -/ dsum
  have e8 : (S2 3 fun k l => rho k l * (zk f k * zk f l)) = ∑ k ∈ range 3, zk f k * ∑ l ∈ range 3, zk f l * rho k l := by unfold S2; /-> ⊢ ∑ a ∈ range 3, ∑ b ∈ range 3, (fun k l => rho k l * (zk f k * zk f l)) a b = … -/ dsum
  rw [Fn, e1, e2, e3, e8]; /-> ⊢ (S2 np fun m n => u m * RW s (max m n) (min m n) * u n) + 2 * ∑ k ∈ range 3, zk f k * (ip (Gk k)) f - ∑ k ∈ range 3, zk f k * ∑ l ∈ range 3, zk f l * rho k l ≤ c -/ linarith
def vv (k m : ℕ) : H1 := lc (ul k) (VV k m) fun t => gg (gix k t)
def tk (f : H2) (k : ℕ) := ∑ m ∈ range (un k), (ip (tp (uu k m) (vv k m)) f + ip (tp (vv k m) (uu k m)) f)
lemma tp_lc (n a b g f) : ip (tp (lc n a g) (lc n b g)) f = S2 n fun i j => a i * b j * ip (tp (g i) (g j)) f := by
  rw [tp_l]; simp only [tp_r]; simp only [lc, ip_sl, S2]; /-> ⊢ ∑ x ∈ range n, a x * ∑ i ∈ range n, b i * (ip (tp (g x) (g i))) f = ∑ x ∈ range n, ∑ x_1 ∈ range n, a x * b x_1 * (ip (tp (g x) (g x_1))) f -/ dsum
lemma resid (k f) : (ip (Gk k) f - S2 mL (fun a b => fp k a b * yv f a b) - tk f k) ^ 2 ≤ en k * ip f f := by
  convert ip_cs (pm2 (ul k) (E1 k) fun t => gg (gix k t)) f using 2
  --> ⊢ … - tk f k = (ip (pm2 (ul k) (E1 k) fun t => gg (gix k t))) f
  · rw [pm2_ip]; simp only [E1, sub_sub (EM _ _ _), sub_mul, S2, sum_sub_distrib]; congr 1
    --> ⊢ (ip (Gk k)) f - ∑ x ∈ range mL, ∑ x_1 ∈ range mL, fp k x x_1 * yv f x x_1 = ∑ x ∈ range (ul k), ∑ x_1 ∈ range (ul k), EM k x x_1 * (ip (tp (gg (gix k x)) (gg (gix k x_1)))) f
    · have n (a b : ℕ) : ¬ a + b < a := by omega
      have a : ∀ t ∈ range nL, ∀ u, EM k t u = if u < nL then DD k t u - ∑ a ∈ range mL, CL a t * F1 k a u else 0 := by simp +contextual [EM]
      have b t u : EM k (nL + t) u = if nL + t = u then cd k t else 0 := by simp [EM]
      have c : ∀ t ∈ range nL, gix k t = bL t := by simp +contextual [gix, ui]
      rw [Gk, map_add, LinearMap.add_apply, add_sub_right_comm, ul, sum_range_add]; congr 1
      --> ⊢ (ip (pm2 nL (DD k) fun i => gg (bL i))) f - … = ∑ x ∈ range nL, ∑ x_1 ∈ range (nL + ue k), …
      · simp +contextual only [sum_range_add, a, c, n, if_false, zero_mul, sum_const_zero, add_zero]
        --> ⊢ … = ∑ x ∈ range nL, ∑ x_1 ∈ range nL, (if x_1 < nL then DD k x x_1 - ∑ a ∈ range mL, CL a x * F1 k a x_1 else 0) * (ip (tp (gg (bL x)) (gg (bL x_1)))) f
        simp +contextual only [← mem_range, if_true, sub_mul, sum_sub_distrib, pm2_ip, yv, obL, tp_lc, S2, F1, mul_sum, sum_mul]; congr 1
        --> ⊢ ∑ x ∈ range mL, ∑ x_1 ∈ range mL, ∑ x_2 ∈ range nL, ∑ i ∈ range nL, fp k x x_1 * (CL x x_2 * CL x_1 i * (ip (tp (gg (bL x_2)) (gg (bL i)))) f) = ∑ x ∈ range nL, ∑ x_1 ∈ range nL, ∑ x_2 ∈ range mL, ∑ i ∈ range mL, CL x_2 x * (fp k x_2 i * CL i x_1) * …
        rw [sum_comm_cycle]; rsum; rw [sum_comm_cycle]; /-> x✝ : x✝¹ ∈ range nL  ⊢ ∑ z ∈ range nL, ∑ x ∈ range mL, ∑ y ∈ range mL, fp k x y * (CL x x✝¹ * CL y z * (ip (tp (gg (bL x✝¹)) (gg (bL z)))) f) = ∑ x ∈ range nL, ∑ x_1 ∈ range mL, ∑ i ∈ range mL, CL x_1 x✝¹ * (fp k x_1 i * CL i x) * (ip (tp (gg (bL x✝¹)) (gg (bL x)))) f -/ dsum
      --> ⊢ (ip (Gd k)) f = ∑ x ∈ range (ue k), ∑ x_1 ∈ range (nL + ue k), EM k (nL + x) x_1 * (ip (tp (gg (gix k (nL + x))) (gg (gix k x_1)))) f
      rw [Gd, lc, ip_sl]; refine sum_congr rfl fun t l => ?_; simp [b, mem_range.1 l]; /-> t : ℕ;  l : t ∈ range (ue k)  ⊢ (ip (tp (gg (bL (ud k t))) (gg (bL (ud k t))))) f = (ip (tp (gg (gix k (nL + t))) (gg (gix k (nL + t))))) f ∨ cd k t = 0 -/ simp [gix, ui]
    --> ⊢ tk f k = ∑ x ∈ range (ul k), ∑ x_1 ∈ range (ul k), (UV k x x_1 + UV k x_1 x) * (ip (tp (gg (gix k x)) (gg (gix k x_1)))) f
    simp +contextual only [UV, ← mem_range, and_self, if_true, Ut, Vt, tk, uu, vv, tp_lc, S2, ← sum_add_distrib, sum_mul]
    --> ⊢ ∑ x ∈ range (un k), ∑ x_1 ∈ range (ul k), ∑ x_2 ∈ range (ul k), (UU k x x_1 * VV k x x_2 * (ip (tp (gg (gix k x_1)) (gg (gix k x_2)))) f + VV k x x_1 * UU k x x_2 * (ip (tp (gg (gix k x_1)) (gg (gix k x_2)))) f) = ∑ x ∈ range (ul k), ∑ x_1 ∈ range (ul k), ∑ i ∈ range (un k), (UU k i x * VV k i x_1 + UU k i x_1 * VV k i x) * …
    symm; rw [sum_comm_cycle]; /-> ⊢ ∑ z ∈ range (un k), ∑ x ∈ range (ul k), ∑ y ∈ range (ul k), (UU k z x * VV k z y + UU k z y * VV k z x) * (ip (tp (gg (gix k x)) (gg (gix k y)))) f = … -/ dsum
  --> ⊢ en k = (ip (pm2 (ul k) (E1 k) fun t => gg (gix k t))) (pm2 (ul k) (E1 k) fun t => gg (gix k t))
  trans S4 (ul k) fun t u v w => E1 k t u * E1 k v w * (Sl k v t * Sl k w u)
  --> ⊢ en k = S4 (ul k) fun t u v w => E1 k t u * E1 k v w * (Sl k v t * Sl k w u)
  · rw [s23, s12]; simp only [en, S4, S2, sum_mul_sum, E2]; rsum; rsum; rsum; rsum; simp only [Sl, ov_e]; rw [ipc (gg _) (gg _)]; simp only [ipc]; /-> x✝⁶ : x✝⁷ ∈ range (ul k);  x✝⁴ : x✝⁵ ∈ range (ul k);  x✝² : x✝³ ∈ range (ul k);  x✝ : x✝¹ ∈ range (ul k)  ⊢ E1 k x✝⁷ x✝³ * (ip (gg (gix k x✝⁵))) (gg (gix k x✝³)) * (E1 k x✝¹ x✝⁵ * (ip (gg (gix k x✝⁷))) (gg (gix k x✝¹))) = E1 k x✝⁷ x✝³ * E1 k x✝¹ x✝⁵ * ((ip (gg (gix k x✝⁷))) (gg (gix k x✝¹)) * (ip (gg (gix k x✝⁵))) (gg (gix k x✝³))) -/ ring
  --> ⊢ (S4 (ul k) fun t u v w => E1 k t u * E1 k v w * (Sl k v t * Sl k w u)) = …
  rw [pm2_ip]; simp only [ipc (tp _ _) (pm2 _ _ _), pm2_ip, tp_ip, S4, S2, Sl, ov_e]; /-> ⊢ ∑ x ∈ range (ul k), ∑ b ∈ range (ul k), ∑ x_1 ∈ range (ul k), ∑ x_2 ∈ range (ul k), E1 k x b * E1 k x_1 x_2 * ((ip (gg (gix k x_1))) (gg (gix k x)) * (ip (gg (gix k x_2))) (gg (gix k b))) = ∑ x ∈ range (ul k), ∑ x_1 ∈ range (ul k), E1 k x x_1 * ∑ x_2 ∈ range (ul k), ∑ x_3 ∈ range (ul k), E1 k x_2 x_3 * ((ip (gg (gix k x_2))) (gg (gix k x)) * (ip (gg (gix k x_3))) (gg (gix k x_1))) -/ dsum
lemma en0 (k) : 0 ≤ en k := by
  obtain ⟨e, h⟩ := ex_e; /-> e : H1;  h : (ip e) e = 1 -/ simpa [tp_ip, h] using (sq_nonneg _).trans (resid k (tp e e))
def Fq (f : H2) := 2 * S4 mL (fun a b c d => WW a b c d * (yv f a b * yv f c d)) + ∑ k ∈ range 3, (2 * (zk f k * tk f k) + cost k * (zk f k * zk f k))
lemma Fq_le (f) : Fq f ≤ Fn f f + 3 * eta * ip f f := by
  have ep : 0 < eta := by norm_num [eta]
  have r k : 0 ≤ 2 * zk f k * (ip (Gk k) f - S2 mL (fun a b => fp k a b * yv f a b) - tk f k) + en k / eta * zk f k ^ 2 + eta * ip f f := by
    have h := resid k f; have := ip0 f; have p := div_nonneg (en0 k) ep.le
    --> h : (((ip (Gk k)) f - S2 mL fun a b => fp k a b * yv f a b) - tk f k) ^ 2 ≤ en k * (ip f) f
    --> this : 0 ≤ (ip f) f;  p : 0 ≤ en k / eta
    rw [← div_mul_cancel₀ (en k) ep.ne'] at h
    --> h : (((ip (Gk k)) f - S2 mL fun a b => fp k a b * yv f a b) - tk f k) ^ 2 ≤ en k / eta * eta * (ip f) f
    generalize en k / eta = e at *; generalize ip (Gk k) f - _ - _ = x at *
    --> e : ℝ;  p : 0 ≤ e;  x : ℝ;  h : x ^ 2 ≤ e * eta * (ip f) f
    --> ⊢ 0 ≤ 2 * zk f k * x + e * zk f k ^ 2 + eta * (ip f) f
    have := abs_le_of_sq_le_sq' (a := 2 * zk f k * x) (b := e * zk f k ^ 2 + eta * ip f f) (by nlinarith [sq_nonneg (e * zk f k ^ 2 - eta * ip f f), mul_le_mul_of_nonneg_left h (sq_nonneg (zk f k))]) (by positivity)
    --> this : -(e * zk f k ^ 2 + eta * (ip f) f) ≤ 2 * zk f k * x ∧ 2 * zk f k * x ≤ e * zk f k ^ 2 + eta * (ip f) f
    linarith
  have a k : S2 mL (fun a b => Aw k a b * yv f a b) = (cost k + en k / eta) * zk f k - 2 * S2 mL (fun a b => fp k a b * yv f a b) + ∑ l ∈ range 3, rho k l * zk f l := by
    simp only [Aw, zk, S2, sum_range_succ, sum_range_zero, zero_add]; dsum
  have e : S4 mL (fun a b c d => Wt a b c d * (yv f a b * yv f c d)) = 2 * S4 mL (fun a b c d => WW a b c d * (yv f a b * yv f c d)) + ∑ k ∈ range 3, zk f k * S2 mL fun a b => Aw k a b * yv f a b := by
    simp only [Wt, zk, S4, S2, sum_range_succ, sum_range_zero, zero_add, sum_mul]; dsum
  rw [Fn, Fq, e, S2.eq_1 3]; simp only [a, sum_range_succ, sum_range_zero]; linarith [r 0, r 1, r 2]
lemma twobody (F : Facts) {f : H2} {c} (I : HI (fun x : Space × Space => KU (x.1 - x.2) * (f x * f x)) c) : Fq f + Fq (tw f) ≤ 2 * c + 6 * eta * ip f f := by
  have J : HI (fun x : Space × Space => KU (x.1 - x.2) * ((f x * f x) + tw f x * tw f x)) (c + c) := (I.add (I.mp mpS)).f fun x => by simp [KU, norm_sub_rev x.2, mul_add]
  have K s := hi (f := fun x : Space × Space => KU (x.1 - x.2) * ((f + sn s • tw f) x * (f + sn s • tw f) x)) ((J.mul 2).i.mono' (Measurable.aestronglyMeasurable (by unfold KU; fun_prop)) (.of_forall fun x => by
    --> s : ℕ;  x : Space × Space
    --> ⊢ ‖KU (x.1 - x.2) * ((f + sn s • tw f) x * (f + sn s • tw f) x)‖ ≤ 2 * (KU (x.1 - x.2) * (f x * f x + (tw f) x * (tw f) x))
    have : 0 ≤ KU (x.1 - x.2) := by unfold KU; /-> ⊢ 0 ≤ ‖x.1 - x.2‖⁻¹ -/ positivity
    rw [norm_of_nonneg (mul_nonneg this (mul_self_nonneg _)), mul_left_comm 2]; gcongr _ * ?_
    --> ⊢ (f + sn s • tw f) x * (f + sn s • tw f) x ≤ 2 * (f x * f x + (tw f) x * (tw f) x)
    simp only [add_a, smul_a]; unfold sn; /-> ⊢ (f x + (if s = 0 then 1 else -1) * (tw f) x) * (f x + (if s = 0 then 1 else -1) * (tw f) x) ≤ … -/ split_ifs <;> nlinarith [sq_nonneg (f x + tw f x), sq_nonneg (f x - tw f x)]))
  --> K : ∀ (s : ℕ), HI (fun x => KU (x.1 - x.2) * ((f + sn s • tw f) x * (f + sn s • tw f) x)) (∫ (x : Space × Space), KU (x.1 - x.2) * ((f + sn s • tw f) x * (f + sn s • tw f) x))
  have B s (h : s < 2) := block F h (fun a b => by simp [yv, tw_ip, mul_add, ← mul_assoc, sn2, add_comm]) (K s)
  --> B : ∀ s < 2, Fn (f + sn s • tw f) (f + sn s • tw f) ≤ ∫ (x : Space × Space), KU (x.1 - x.2) * ((f + sn s • tw f) x * (f + sn s • tw f) x)
  have S := ((K 0).add (K 1)).le (J.mul 2) fun x => le_of_eq (by simp [sn]; /-> x : Space × Space  ⊢ KU (x.1 - x.2) * ((f x + f x.swap) * (f x + f x.swap)) + KU (x.1 - x.2) * ((f x + -f x.swap) * (f x + -f x.swap)) = 2 * (KU (x.1 - x.2) * (f x * f x + f x.swap * f x.swap)) -/ ring)
  --> S : (∫ (x : Space × Space), KU (x.1 - x.2) * ((f + sn 0 • tw f) x * (f + sn 0 • tw f) x)) + ∫ (x : Space × Space), KU (x.1 - x.2) * ((f + sn 1 • tw f) x * (f + sn 1 • tw f) x) ≤ 2 * (c + c)
  have y (f g : H2) (t : ℝ) a b : yv (f + t • g) a b = yv f a b + t * yv g a b := by simp [yv]
  have z (f g : H2) (t : ℝ) k : zk (f + t • g) k = zk f k + t * zk g k := by simp only [zk, y, S2]; /-> ⊢ ∑ x ∈ range mL, ∑ x_1 ∈ range mL, AY k x x_1 * (yv f x x_1 + t * yv g x x_1) = ∑ x ∈ range mL, ∑ x_1 ∈ range mL, AY k x x_1 * yv f x x_1 + t * ∑ x ∈ range mL, ∑ x_1 ∈ range mL, AY k x x_1 * yv g x x_1 -/ dsum
  have P g : Fn (f + (1:ℝ) • g) (f + (1:ℝ) • g) + Fn (f + (-1:ℝ) • g) (f + (-1:ℝ) • g) = 2 * (Fn f f + Fn g g) := by
    have e (a b c d e f : ℝ) : a + b - c + (d + e - f) = (a + d) + ((b - c) + (e - f)) := by ring
    simp only [Fn, e]; rw [mul_add 2 (S4 _ _ + _)]; refine congrArg₂ _ ?_ ?_
    --> ⊢ ((S4 mL fun a b c d => Wt a b c d * (yv (f + 1 • g) a b * yv (f + 1 • g) c d)) + S4 mL fun a b c d => Wt a b c d * (yv (f + -1 • g) a b * yv (f + -1 • g) c d)) = 2 * ((S4 mL fun a b c d => Wt a b c d * (yv f a b * yv f c d)) + S4 mL fun a b c d => Wt a b c d * (yv g a b * yv g c d))
    · simp only [y, S4, S2]; dsum
    simp only [z, S2, map_add, map_smul, smul_eq_mul, sum_range_succ, sum_range_zero]; ring
  have := (add_le_add (B 0 (by simp)) (B 1 (by simp))).trans S
  --> this : Fn (f + sn 0 • tw f) (f + sn 0 • tw f) + Fn (f + sn 1 • tw f) (f + sn 1 • tw f) ≤ 2 * (c + c)
  rw [show sn 0 = 1 by simp [sn], show sn 1 = -1 by simp [sn], P] at this
  --> this : 2 * (Fn f f + Fn (tw f) (tw f)) ≤ 2 * (c + c)
  have t := Fq_le (tw f); rw [show ip (tw f) (tw f) = ip f f from ((hip f f).mp mpS).e] at t
  --> t : Fq (tw f) ≤ Fn (tw f) (tw f) + 3 * eta * (ip f) f
  linarith [Fq_le f]
lemma cert (F : Facts) {f : H6} (h : St f) : Pos f mL obL cc hh WW := by
  obtain ⟨e, he⟩ := ex_e; have o := onL F
  --> e : H1;  he : (ip e) e = 1;  o : ON mL obL
  have := (((((Pos.sum r0 fun r => PG0 (fun a b => B0 a b r) h o (t0 r)).add (Pos.sum r1 fun r => PG1 (fun a b => B1 a b r) h o)).add
    (Pos.sum rq fun r => PQ (fun a b => bq a b r) h o fun a b => by simp only [bq, max_comm, min_comm])).add (Pos.sum mL fun r => PD0 (Y0 r) o he)).add
    (Pos.sum mL fun r => PD1 (Y1 r) h o)).add (PD2 h o t2)
  have z0 a b c d : Z0 a b c d = ∑ r ∈ range r0, B0 a b r * B0 c d r := by unfold Z0 ZT0; /-> ⊢ (if c ≤ a then if c ≤ a then ∑ r ∈ range r0, B0 a b r * B0 c d r else 0 else if a ≤ c then ∑ r ∈ range r0, B0 c d r * B0 a b r else 0) = ∑ r ∈ range r0, B0 a b r * B0 c d r -/ split_ifs <;> first | omega | dsum
  have z1 a b c d : Z1 a b c d = ∑ r ∈ range r1, B1 a b r * B1 c d r := by unfold Z1 ZT1; /-> ⊢ (if c ≤ a then if c ≤ a then ∑ r ∈ range r1, B1 a b r * B1 c d r else 0 else if a ≤ c then ∑ r ∈ range r1, B1 c d r * B1 a b r else 0) = ∑ r ∈ range r1, B1 a b r * B1 c d r -/ split_ifs <;> first | omega | dsum
  convert this using 1
  --> ⊢ cc = (∑ r ∈ range r0, t0 r * t0 r + ∑ r ∈ range r1, 0 + ∑ r ∈ range rq, 2 * S2 mL fun a b => bq a b r * bq a b r) + ∑ r ∈ range mL, 0 + ∑ r ∈ range mL, 12 * ∑ k ∈ range mL, Y1 r k * Y1 r k + 30 * (t2 * t2)
  · simp [cc, S2, y1]
  --> ⊢ hh = fun a b => ∑ r ∈ range r0, (∑ k ∈ range mL, B0 k a r * B0 k b r + 2 * t0 r * B0 a b r) + ∑ r ∈ range r1, 3 * ∑ k ∈ range mL, B1 k a r * B1 k b r + ∑ r ∈ range rq, -(2 * ∑ k ∈ range mL, bq k a r * bq k b r) + ∑ r ∈ range mL, 5 * (Y0 r a * Y0 r b) + ∑ r ∈ range mL, -(5 * (Y1 r a * Y1 r b) + (2 * ∑ k ∈ range mL, Y1 r k * Y1 r k) * dl a b) + -(10 * (t2 * t2) * dl a b)
  · ext a b; simp only [hh, yy, y1, dlt_e, sum_neg_distrib, sum_add_distrib, sum_sub_distrib, ← mul_sum, ← sum_mul]; /-> a b : ℕ  ⊢ (long) -/ ring
  --> ⊢ WW = fun a b c d => ∑ r ∈ range r0, B0 c a r * B0 b d r + ∑ r ∈ range r1, -(B1 c a r * B1 b d r + 2 * (B1 d a r * B1 b c r)) + ∑ r ∈ range rq, bq b a r * bq d c r + ∑ r ∈ range mL, -(Y0 r a * Y0 r c * dl b d) + ∑ r ∈ range mL, Y1 r a * Y1 r c * dl b d + t2 * t2 * dl a c * dl b d
  · ext a b c d; simp only [WW, yy, z0, z1, dlt_e, sum_neg_distrib, sum_add_distrib, sum_sub_distrib, ← mul_sum, ← sum_mul]; /-> a b c d : ℕ  ⊢ (long) -/ ring
lemma ccm {α} [MeasureSpace α] [TopologicalSpace α] [OpensMeasurableSpace α] [IsFiniteMeasureOnCompacts (volume : Measure α)] {f : α → ℝ} (c : Continuous f) (k : HasCompactSupport f) : f ∈ HS α :=
  ⟨c, c.integrable_of_hasCompactSupport k, c.bounded_above_of_compact_support k⟩
lemma dom {f : H6} (k : HasCompactSupport f) {v : X6 → ℝ} (h : Integrable fun x => v x * (PR (fun _ => gg 0) x * PR (fun _ => gg 0) x)) : Integrable fun x => v x * (f x * f x) := by
  have p x : PR (fun _ => gg 0) x ≠ 0 := (prod_pos fun _ _ => Gp ..).ne'
  --> p : ∀ (x : X6), PR (fun x => gg 0) x ≠ 0
  have c : Continuous fun x => (PR (fun _ => gg 0) x)⁻¹ := Continuous.inv₀ (by unfold PR; fun_prop) p
  --> c : Continuous fun x => (PR (fun x => gg 0) x)⁻¹
  have g := ccm (c.mul f.c) k.mul_left
  --> g : (fun x => (PR (fun x => gg 0) x)⁻¹) * ⇑f ∈ HS X6
  exact ((hi ((mk _ g).mi ((mk _ g).mi h))).f fun x => by have := p x; simp only [mk_a, Pi.mul_apply]; field_simp).i
lemma sl1 {f : X6 → ℝ} (c : Continuous f) (k : HasCompactSupport f) (x i) : (fun y => f (update x i y)) ∈ HS Space :=
  ccm (by fun_prop) (k.comp_isClosedEmbedding (isClosedEmbedding_update x i))
def tau (f : H6) (i : Fin 6) := ∑ k ∈ range 3, ∑ m ∈ range (un k), ip f (E i (uu k m) (uu k m) f)
lemma lift1 (F : Facts) {f : H6} (h : St f) (s : Sm f) (k : HasCompactSupport f) (i) : ∃ c, HI (fun x => ∑ k, pD i k f x ^ 2 / 2 + vp (x i) * (f x * f x)) c ∧
    lam + S2 mL (fun a b => hh a b * ip f (E i (obL a) (obL b) f)) + tau f i ≤ c := by
  obtain ⟨e, he⟩ := ex_e
  --> e : H1;  he : (ip e) e = 1
  have V := hi (dom k (pr1' _ _ i (hvp 0 0)).i)
  --> V : HI (fun x => vp (x i) * (f x * f x)) (∫ (x : X6), vp (x i) * (f x * f x))
  have kd l : HasCompactSupport (pD i l f) := k.fderiv_apply ℝ _
  let d l : H6 := mk _ (ccm (pD_c s i l) (kd l))
  have T := HI.sum univ fun l _ => hip (d l) (d l)
  --> T : HI (fun x => ∑ i, (d i) x * (d i) x) (∑ i, (ip (d i)) (d i))
  refine ⟨_, ((T.mul (1 / 2)).add V).f fun x => by simp only [d, mk_a, Fin.sum_univ_three]; ring, ?_⟩
  --> ⊢ … ≤ 1 / 2 * ∑ i, (ip (d i)) (d i) + ∫ (x : X6), vp (x i) * (f x * f x)
  have Y a b := (hip (E i e a f) (E i e b f)).v (Eee a b he i f f).symm
  --> Y : ∀ (a b : H Space), HI (fun x => ((((E i) e) a) f) x * ((((E i) e) b) f) x) ((ip f) ((((E i) a) b) f))
  refine (((((hip f f).lift i e he).mul lam).v (by rw [h.n, mul_one])).add (HI.sum _ fun a _ => HI.sum _ fun b _ => (Y _ _).mul _)).add (HI.sum _ fun a _ => HI.sum _ fun b _ => Y _ _)
    |>.ae (((T.lift i e he).mul _).add (V.lift i e he)) ?_
  filter_upwards [((V.prod (hip e e)).mp (mpU i)).i.prod_right_ae] with x I
  --> x : Fin 6 → Space
  --> I : Integrable (fun y => vp (update x i y i) * (f (update x i y) * f (update x i y)) * (e (x i) * e (x i))) volume
  --> ⊢ (long)
  let u : W := (mk _ (sl1 f.c k x i), fun l => mk _ (sl1 (pD_c s i l) (kd l) x i))
  have ua y : u.1 y = f (update x i y) := rfl
  have ub l y : u.2 l y = d l (update x i y) := rfl
  have um : u ∈ DW := fun l => pD_e (s.differentiable (by simp)) i l x
  clear_value u
  have := onebody F (DW.smul_mem (e (x i)) um) ((hi I).f fun y => by simp [ua]; /-> y : Space  ⊢ vp y * (e (x i) * f (update x i y) * (e (x i) * f (update x i y))) = vp y * (f (update x i y) * f (update x i y)) * (e (x i) * e (x i)) -/ ring)
  --> this : (lam * (ip (e (x i) • u).1) (e (x i) • u).1 + S2 mL fun a b => hh a b * ((ip (obL a)) (e (x i) • u).1 * (ip (obL b)) (e (x i) • u).1)) + ∑ k ∈ range 3, ∑ m ∈ range (un k), (ip (uu k m)) (e (x i) • u).1 ^ 2 ≤ KE (e (x i) • u) (e (x i) • u) / 2 + ∫ (x_1 : Space), vp (update x i x_1 i) * (f (update x i x_1) * f (update x i x_1)) * (e (x i) * e (x i))
  --> ⊢ (long)
  have a b : ip b (e (x i) • u).1 = E i e b f x := by rw [Prod.smul_fst, map_smul]; /-> ⊢ e (x i) • (ip b) u.1 = ((((E i) e) b) f) x -/ simp [E_a, ip_def, ua]
  have b : ip (e (x i) • u).1 (e (x i) • u).1 = ∫ y, f (update x i y) * f (update x i y) * (e (x i) * e (x i)) := ((hip _ _).f fun y => by simp [ua]; ring).e.symm
  have c : KE (e (x i) • u) (e (x i) • u) = ∫ y, (∑ l, d l (update x i y) * d l (update x i y)) * (e (x i) * e (x i)) := ((hKE _ _).f fun y => by simp [ub]; dsum).e.symm
  rw [b, c] at this; simp only [a, sq, S2] at this; /-> this : (lam * ∫ (y : Space), f (update x i y) * f (update x i y) * (e (x i) * e (x i))) + ∑ x_1 ∈ range mL, ∑ x_2 ∈ range mL, hh x_1 x_2 * (((((E i) e) (obL x_1)) f) x * ((((E i) e) (obL x_2)) f) x) + ∑ x_1 ∈ range 3, ∑ x_2 ∈ range (un x_1), ((((E i) e) (uu x_1 x_2)) f) x * ((((E i) e) (uu x_1 x_2)) f) x ≤ (∫ (y : Space), (∑ l, (d l) (update x i y) * (d l) (update x i y)) * (e (x i) * e (x i))) / 2 + …  ⊢ (long) -/ linarith
section
variable {f : H6} {e : H1} {i j : Fin 6}
def YV (e : H1) (f : H6) (i j : Fin 6) (a b : H1) := E i e a (E j e b f)
def ZV (e : H1) (f : H6) (i j : Fin 6) (k : ℕ) := ∑ a ∈ range mL, ∑ b ∈ range mL, AY k a b • YV e f i j (obL a) (obL b)
def TV (e : H1) (f : H6) (i j : Fin 6) (k : ℕ) := ∑ m ∈ range (un k), (YV e f i j (uu k m) (vv k m) + YV e f i j (vv k m) (uu k m))
def W4 (f : H6) (i j : Fin 6) := S4 mL fun a b c d => WW a b c d * ip f (E i (obL a) (obL c) (E j (obL b) (obL d) f))
lemma YV_s (n : i ≠ j) (a b) : YV e f i j a b = YV e f j i b a := E_comm _ _ _ _ _ n
lemma hFq (h : St f) (he : ip e e = 1) (n : i ≠ j) (g : X6 → H2) (y : ∀ x a b, ip (tp a b) (g x) = YV e f i j a b x) :
    ∃ c, HI (fun x => Fq (g x)) c ∧ 2 * W4 f i j - (if sm i j then 0 else (tau f i + tau f j) / 3) ≤ c := by
  have Y a b c d : HI _ (ip f (E i a c (E j b d f))) := (hip (YV e f i j a b) (YV e f i j c d)).v (by
    --> a b c d : H Space
    --> ⊢ (ip f) ((((E i) a) c) ((((E j) b) d) f)) = (ip (YV e f i j a b)) (YV e f i j c d)
    rw [YV, YV, Eee _ _ he, E_comm a e c d f n, Eee _ _ he, E_comm _ _ _ _ _ n])
  --> Y : ∀ (a b c d : H Space), HI (fun x => (YV e f i j a b) x * (YV e f i j c d) x) ((ip f) ((((E i) a) c) ((((E j) b) d) f)))
  have A := (HI.sum (range mL) fun a _ => HI.sum (range mL) fun b _ => HI.sum (range mL) fun c _ => HI.sum (range mL) fun d _ => (Y (obL a) (obL b) (obL c) (obL d)).mul (WW a b c d)).v (d := W4 f i j) (by simp only [W4, S4, S2])
  --> A : HI (fun x => ∑ i_1 ∈ range mL, ∑ i_2 ∈ range mL, ∑ i_3 ∈ range mL, ∑ i_4 ∈ range mL, WW i_1 i_2 i_3 i_4 * ((YV e f i j (obL i_1) (obL i_2)) x * (YV e f i j (obL i_3) (obL i_4)) x)) (W4 f i j)
  refine ⟨_, ((A.mul 2).add (HI.sum (range 3) fun k _ => ((hip (ZV e f i j k) (TV e f i j k)).mul 2).add ((hip (ZV e f i j k) (ZV e f i j k)).mul (cost k)))).f fun x => by
    --> x : Fin 6 → Space
    --> ⊢ Fq (g x) = 2 * ∑ i_1 ∈ range mL, ∑ i_2 ∈ range mL, ∑ i_3 ∈ range mL, ∑ i_4 ∈ range mL, WW i_1 i_2 i_3 i_4 * ((YV e f i j (obL i_1) (obL i_2)) x * (YV e f i j (obL i_3) (obL i_4)) x) + ∑ i_1 ∈ range 3, (2 * ((ZV e f i j i_1) x * (TV e f i j i_1) x) + cost i_1 * ((ZV e f i j i_1) x * (ZV e f i j i_1) x))
    simp only [Fq, S4, S2, zk, tk, yv, y, ZV, TV, sum_a, smul_a, add_a], ?_⟩
  --> ⊢ … ≤ 2 * W4 f i j + ∑ i_1 ∈ range 3, (2 * (ip (ZV e f i j i_1)) (TV e f i j i_1) + cost i_1 * (ip (ZV e f i j i_1)) (ZV e f i j i_1))
  rw [sub_eq_add_neg, add_le_add_iff_left]; split_ifs with s
  --> s : sm i j
  --> ⊢ -0 ≤ ∑ i_1 ∈ range 3, (2 * (ip (ZV e f i j i_1)) (TV e f i j i_1) + cost i_1 * (ip (ZV e f i j i_1)) (ZV e f i j i_1))
  · have a a b : YV e f i j a b = -YV e f i j b a := by
      rw [YV, ← EPE _ _ _ _ _ _ _ n, PE, h.a i j n s]; /-> ⊢ (((E i) e) b) ((((E ((Equiv.swap i j) i)) e) a) (-f)) = -YV e f i j b a -/ simp [YV]
    have k : ∀ k, ZV e f i j k = 0 := fun k => by
      --> k : ℕ  ⊢ ZV e f i j k = 0
      have : ZV e f i j k = -ZV e f i j k := by
        simp only [ZV, ← sum_neg_distrib]; rw [sum_comm]; rsum; rsum; rw [a]; /-> x✝² : x✝³ ∈ range mL;  x✝ : x✝¹ ∈ range mL  ⊢ AY k x✝¹ x✝³ • -YV e f i j (obL x✝³) (obL x✝¹) = -(AY k x✝³ x✝¹ • YV e f i j (obL x✝³) (obL x✝¹)) -/ simp only [AY, max_comm, min_comm, smul_neg]
      ext x; have := DFunLike.congr_fun this x; simp at this ⊢; /-> x : Fin 6 → Space;  this : (ZV e f i j k) x = -(ZV e f i j k) x  ⊢ (ZV e f i j k) x = 0 -/ linarith
    simp [k]
  --> s : ¬sm i j  ⊢ -((tau f i + tau f j) / 3) ≤ …
  have c k : cost k = 2 * ∑ m ∈ range (un k), ip (vv k m) (vv k m) := by simp only [vv, ipl]; /-> ⊢ cost k = 2 * ∑ m ∈ range (un k), ∑ k_1 ∈ range (ul k), VV k m k_1 * (ip (gg (gix k k_1))) (lc (ul k) (VV k m) fun t => gg (gix k t)) -/ simp only [ipr, cost, Sl, ov_e]
  simp only [tau, c, TV, map_sum, map_add, mul_sum, sum_mul, ← sum_add_distrib, sum_div, ← sum_neg_distrib]
  --> ⊢ ∑ x ∈ range 3, ∑ x_1 ∈ range (un x), -(((ip f) ((((E i) (uu x x_1)) (uu x x_1)) f) + (ip f) ((((E j) (uu x x_1)) (uu x x_1)) f)) / 3) ≤ ∑ x ∈ range 3, ∑ x_1 ∈ range (un x), (2 * ((ip (ZV e f i j x)) (YV e f i j (uu x x_1) (vv x x_1)) + (ip (ZV e f i j x)) (YV e f i j (vv x x_1) (uu x x_1))) + 2 * (ip (vv x x_1)) (vv x x_1) * (ip (ZV e f i j x)) (ZV e f i j x))
  refine sum_le_sum fun k _ => sum_le_sum fun m _ => ?_
  --> k : ℕ;  x✝¹ : k ∈ range 3;  m : ℕ;  x✝ : m ∈ range (un k)
  --> ⊢ -(((ip f) ((((E i) (uu k m)) (uu k m)) f) + (ip f) ((((E j) (uu k m)) (uu k m)) f)) / 3) ≤ 2 * ((ip (ZV e f i j k)) (YV e f i j (uu k m) (vv k m)) + (ip (ZV e f i j k)) (YV e f i j (vv k m) (uu k m))) + 2 * (ip (vv k m)) (vv k m) * (ip (ZV e f i j k)) (ZV e f i j k)
  rw [YV_s n (uu k m), YV, YV]
  --> ⊢ … ≤ 2 * ((ip (ZV e f i j k)) ((((E j) e) (vv k m)) ((((E i) e) (uu k m)) f)) + (ip (ZV e f i j k)) ((((E i) e) (vv k m)) ((((E j) e) (uu k m)) f))) + …
  linarith [cusp (uu k m) (vv k m) h he s (ZV e f i j k), cusp (uu k m) (vv k m) h he (i := j) (j := i) (fun l => s (Iff.symm l)) (ZV e f i j k)]
def VE (f : H6) (i j : Fin 6) := ∫ x : X6, KU (x i - x j) * (f x * f x)
lemma hVE (k : HasCompactSupport f) (n : i ≠ j) : HI (fun x : X6 => KU (x i - x j) * (f x * f x)) (VE f i j) := hi (dom k (pr2 _ _ n (ergU 0 0 0 0)).i)
lemma lift2 (F : Facts) (h : St f) (k : HasCompactSupport f) (n : i ≠ j) :
    W4 f i j + W4 f j i - (if sm i j then 0 else (tau f i + tau f j) / 3) - 3 * eta ≤ VE f i j := by
  obtain ⟨e, he⟩ := ex_e
  --> e : H1;  he : (ip e) e = 1
  obtain ⟨g, hg⟩ : ∃ g : X6 → H2, ∀ x y, g x y = e (x i) * e (x j) * f (update (update x i y.1) j y.2) :=
    ⟨fun x => (e (x i) * e (x j)) • mk (fun y => f (update (update x i y.1) j y.2)) (ccm (by fun_prop)
      (k.comp_isClosedEmbedding (LeftInverse.isClosedEmbedding (f := fun x : X6 => (x i, x j)) (g := fun y => update (update x i y.1) j y.2) (fun y => by simp [n]) (by fun_prop) (by fun_prop)))), fun _ _ => rfl⟩
  have y x a b : ip (tp a b) (g x) = YV e f i j a b x := by
    rw [YV, E2_a _ _ _ _ _ n, ← integral_const_mul, ip_def]; congr 1; ext; rw [hg, tp_a]; /-> x✝ : Space × Space  ⊢ a x✝.1 * b x✝.2 * (e (x i) * e (x j) * f (update (update x i x✝.1) j x✝.2)) = e (x i) * e (x j) * (a x✝.1 * b x✝.2 * f (update (update x i x✝.1) j x✝.2)) -/ ring
  obtain ⟨a, A, ha⟩ := hFq h he n g y
  --> a : ℝ;  A : HI (fun x => Fq (g x)) a
  --> ha : (2 * W4 f i j - if sm i j then 0 else (tau f i + tau f j) / 3) ≤ a
  obtain ⟨b, B, hb⟩ := hFq h he n.symm (fun x => tw (g x)) fun x a b => by rw [tw_ip, y, YV_s n]
  --> b : ℝ;  B : HI (fun x => Fq (tw (g x))) b
  --> hb : (2 * W4 f j i - if sm j i then 0 else (tau f j + tau f i) / 3) ≤ b
  have V := ((hVE k n).prod ((hip e e).prod (hip e e))).mp (mpU2 n)
  have N := (((hip f f).prod ((hip e e).prod (hip e e))).mp (mpU2 n)).fub.f (g := fun x => ip (g x) (g x)) fun x => ((hip _ _).f fun y => by rw [hg]; ring).e.symm
  --> N : HI (fun x => (ip (g x)) (g x)) ((ip f) f * ((ip e) e * (ip e) e))
  have := (A.add B).ae ((V.fub.mul 2).add (N.mul (6 * eta))) (by
    filter_upwards [V.i.prod_right_ae] with x I
    --> x : X6
    --> I : Integrable (fun y => KU (update (update x i y.1) j y.2 i - update (update x i y.1) j y.2 j) * (f (update (update x i y.1) j y.2) * f (update (update x i y.1) j y.2)) * (e (x i) * e (x i) * (e (x j) * e (x j)))) volume
    --> ⊢ Fq (g x) + Fq (tw (g x)) ≤ (2 * ∫ (y : Space × Space), KU (update (update x i y.1) j y.2 i - update (update x i y.1) j y.2 j) * (f (update (update x i y.1) j y.2) * f (update (update x i y.1) j y.2)) * (e (x i) * e (x i) * (e (x j) * e (x j)))) + 6 * eta * (ip (g x)) (g x)
    exact twobody F ((hi I).f fun y => by simp [hg, n]; /-> y : Space × Space  ⊢ KU (y.1 - y.2) * (e (x i) * e (x j) * f (update (update x i y.1) j y.2) * (e (x i) * e (x j) * f (update (update x i y.1) j y.2))) = KU (y.1 - y.2) * … * … -/ ring))
  --> this : a + b ≤ 2 * (VE f i j * ((ip e) e * (ip e) e)) + 6 * eta * ((ip f) f * ((ip e) e * (ip e) e))
  simp only [he, h.n] at this; simp only [show sm j i ↔ sm i j from Iff.comm, add_comm (tau f j)] at hb; /-> this : a + b ≤ 2 * (VE f i j * (1 * 1)) + 6 * eta * (1 * (1 * 1));  hb : (2 * W4 f j i - if sm i j then 0 else (tau f i + tau f j) / 3) ≤ b -/ linarith
end
lemma lower (F : Facts) {g} (h : Sy.IsState g) : enuc + 6 * lam - cc - 45 * eta ≤ Sy.energy g := by
  obtain ⟨s, k, p, n⟩ := h
  --> s : ContDiff ℝ (↑⊤) g;  k : HasCompactSupport g;  p : Sy.Allowed g
  --> n : ∫ (x : Fin 6 → Space), g x ^ 2 = 1
  obtain ⟨f, rfl⟩ : ∃ f : H6, ⇑f = g := ⟨mk _ (ccm s.continuous k), rfl⟩
  --> ⊢ enuc + 6 * lam - cc - 45 * eta ≤ Sy.energy ⇑f
  have h : St f := ⟨by simpa only [sq, ip_def] using n, fun i j a b => H.ext (p i j a b)⟩
  choose c I l using lift1 F h s k
  --> c : Fin 6 → ℝ
  --> I : ∀ (i : Fin 6), HI (fun x => ∑ k, pD i k (⇑f) x ^ 2 / 2 + vp (x i) * (f x * f x)) (c i)
  --> l : ∀ (i : Fin 6), (lam + S2 mL fun a b => hh a b * (ip f) ((((E i) (obL a)) (obL b)) f)) + tau f i ≤ c i
  rw [Sy_e, ((((HI.sum univ fun i _ => I i).add (HI.sum univ fun i _ => HI.sum (Iio i) fun j m => hVE k (mem_Iio.1 m).ne')).add ((hip f f).mul enuc)).f (g := ED f) fun x => by
    --> x : X6
    --> ⊢ ED (⇑f) x = ∑ i, (∑ k, pD i k (⇑f) x ^ 2 / 2 + vp (x i) * (f x * f x)) + ∑ i, ∑ i_1 < i, KU (x i - x i_1) * (f x * f x) + enuc * (f x * f x)
    simp only [ED, VT, sum_add_distrib, ← sum_mul]; ring).e, h.n, SP_Iio _ fun i j => by simp only [VE, KU]; congr 1; ext; /-> i j : Fin 6;  x✝ : X6  ⊢ ‖x✝ i - x✝ j‖⁻¹ * (f x✝ * f x✝) = ‖x✝ j - x✝ i‖⁻¹ * (f x✝ * f x✝) -/ rw [norm_sub_rev]]
  --> ⊢ enuc + 6 * lam - cc - 45 * eta ≤ ∑ i, c i + SP (VE f) / 2 + enuc * 1
  have A := sum_le_sum (s := univ) fun i _ => l i
  --> A : ∑ i, ((lam + S2 mL fun a b => hh a b * (ip f) ((((E i) (obL a)) (obL b)) f)) + tau f i) ≤ ∑ i, c i
  have B := SP_le fun i j => lift2 F h k
  --> B : (SP fun i j => (W4 f i j + W4 f j i - if sm i j then 0 else (tau f i + tau f j) / 3) - 3 * eta) ≤ SP fun i j => VE f i j
  have C := cert F h
  --> C : Pos f mL obL cc hh WW
  have a : ∑ i, S2 mL (fun a b => hh a b * ip f (E i (obL a) (obL b) f)) = S2 mL fun a b => hh a b * g1 f (obL a) (obL b) := by
    simp only [S2, g1, mul_sum]; /-> ⊢ ∑ i, ∑ x ∈ range mL, ∑ x_1 ∈ range mL, hh x x_1 * (ip f) ((((E i) (obL x)) (obL x_1)) f) = ∑ x ∈ range mL, ∑ b ∈ range mL, ∑ i, hh x b * (ip f) ((((E i) (obL x)) (obL b)) f) -/ exact sum_comm_cycle.symm
  have b : SP (fun i j => W4 f i j) = S4 mL fun a b c d => WW a b c d * g2 f (obL a) (obL b) (obL c) (obL d) := by simp only [W4, S4, S2, SP_sum, SP_mul, g2]
  rw [Pos, ← a, ← b] at C
  --> C : 0 ≤ (cc + ∑ i, S2 mL fun a b => hh a b * (ip f) ((((E i) (obL a)) (obL b)) f)) + SP fun i j => W4 f i j
  simp [SP_eq, Fin.sum_univ_six, sm_i] at A B C ⊢; linarith
lemma final (F : Facts) {a b : ℝ} (l : a ≤ enuc + 6 * lam - cc - 45 * eta) (u : UB ≤ b) : Claim a ∧ ¬Claim b := by
  obtain ⟨g, s, e⟩ := upper F
  --> g : (Fin 6 → Space) → ℝ;  s : Sy.IsState g;  e : Sy.energy g < UB
  have B : a ∈ lowerBounds (Sy.energy '' {ψ | Sy.IsState ψ}) := by rintro _ ⟨g, h, rfl⟩; /-> s : Sy.IsState g✝;  e : Sy.energy g✝ < UB;  h : g ∈ {ψ | Sy.IsState ψ}  ⊢ a ≤ Sy.energy g -/ exact l.trans (lower F h)
  exact ⟨le_csInf ⟨_, g, s, rfl⟩ B, not_le.2 ((csInf_le ⟨_, B⟩ ⟨g, s, rfl⟩).trans_lt (e.trans_le u))⟩
end Z
end

theorem main : Facts → Claim (-14.498358) ∧ ¬Claim (-14.40726) :=
  fun F => Z.final F F.f24 F.f8
```
